# The two-dimensional Wigner crystal: bounds proved in Lean

## Problem

I want rigorous lower and upper bounds on the ground-state energy of the two-dimensional electron gas at a density low enough that it forms a Wigner crystal, in hartree per electron. There is one electron for each 60° rhombus of side 76.18 bohr, so the Wigner–Seitz radius is 40 bohr. You may not assume that the electrons form a lattice. The electrons are nonrelativistic, have spin 1/2 and repel as 1/r, and a rigid, uniform positive background makes the system neutral. The energy includes the background's own. The n² electrons move in a plane, and the background covers n × n cells of it, in the limit of large n.

## Result

The exact value is between -0.027654389 and -0.024425268. The bounds differ by 12% of the size of the lower one.

## The claim in Lean 4

```lean
import Mathlib

open MeasureTheory

abbrev Space := EuclideanSpace ℝ (Fin 2)

/-- `ψ` is a normalised state of `N` electrons, of which the first `up` have spin up. -/
def IsState (N up : ℕ) (ψ : (Fin N → Space) → ℝ) : Prop :=
  ContDiff ℝ (⊤ : ℕ∞) ψ ∧ HasCompactSupport ψ ∧
    (∀ i j : Fin N, i ≠ j → (i.val < up ↔ j.val < up) → ∀ x, ψ (x ∘ Equiv.swap i j) = -ψ x) ∧
    ∫ x, ψ x ^ 2 = 1

noncomputable def kinetic {N : ℕ} (ψ : (Fin N → Space) → ℝ) : ℝ :=
  1 / 2 * ∫ x, ∑ i, ∑ k, fderiv ℝ ψ x (Pi.single i (EuclideanSpace.single k 1)) ^ 2

/-- The mean energy of `ψ`, if particles at `x` have the potential energy `V x`. -/
noncomputable def energy {N : ℕ} (V ψ : (Fin N → Space) → ℝ) : ℝ :=
  kinetic ψ + ∫ x, V x * ψ x ^ 2

/-- The edges of a cell, which has one electron and a unit of uniform positive charge. -/
noncomputable def edge : Fin 2 → Space :=
  ![!₂[76.18, 0], !₂[38.09, 38.09 * √3]]

/-- The electric potential at `r` of the positive charge in `n` cells along each edge. -/
noncomputable def background (n : ℕ) (r : Space) : ℝ :=
  ∫ t in Set.Icc (0 : Fin 2 → ℝ) (fun _ => n), 1 / ‖r - ∑ k, t k • edge k‖

/-- The Coulomb energy of electrons at `x` and of that positive charge. -/
noncomputable def coulomb {N : ℕ} (n : ℕ) (x : Fin N → Space) : ℝ :=
  (∑ i, ∑ j ∈ Finset.Iio i, 1 / ‖x i - x j‖) - (∑ i, background n (x i)) +
    (∫ t in Set.Icc (0 : Fin 2 → ℝ) (fun _ => n), background n (∑ k, t k • edge k)) / 2

/-- At every large enough size, every state's energy per electron is at least `bound`. -/
def Claim (bound : ℝ) : Prop :=
  ∀ᶠ n : ℕ in Filter.atTop, ∀ ψ, IsState (n ^ 2) (n ^ 2 / 2) ψ →
    n ^ 2 * bound ≤ energy (coulomb n) ψ
```

## Numerical facts

These assertions were checked in ball arithmetic. The proof assumes them, as the proposition `Facts` about exact real numbers, with their definitions in the namespace `Numerics`. A body of `...` stands for an array in the certificate.

```python
# Left out here: 220 repetitive lines, which define split_dim, split_alpha, split_terms, split_length, split_width, split_limb, split_coeff, split_laguerre, split_dual, split_rate, split_floor_terms, split_floor_rate and more.

# ===== words =====

# ---- Words: sparse tables with a column for each variable of the noise ----
# A slot is a pair of variables, 2 s and 2 s + 1. Lookups are dear, so one word holds a slot and an entry for each of its variables.
def word_slot(word: Nat) -> Nat:
    return word % 0x10000

def word_entry(word: Nat, axis: Nat) -> Nat:
    return word // 0x10000000000 if axis == 0 else word // 0x10000 % 0x1000000

# A row is a stretch of words, some of them zero, that runs back from its start. It is a hash table, with a key for which its slots don't collide.
# Of two rows, the lesser is no longer.
def row_length(row: Nat) -> Nat:
    return row // 0x8000000000000

def row_key(row: Nat) -> Nat:
    return row // 0x40000000 % 1024

def row_start(row: Nat) -> Nat:
    return row % 0x40000000

def row_place(row: Nat, s: Nat) -> Nat:
    return s % row_key(row) % row_length(row)

# A monomial is its parent times its last variable. Its node also has its degree, and the product of the factorials of its exponents.
def node_last(node: Nat) -> Nat:
    return node % 0x80000

def node_parent(node: Nat) -> Nat:
    return node // 0x80000 % 0x1000000

def node_degree(node: Nat) -> Nat:
    return node // 0x80000000000 % 16

def node_factorial(node: Nat) -> Nat:
    return node // 0x800000000000


# ===== packing =====

# needs: words
# ---- Unpacking the dictionaries ----
# The proof never looks inside this part. To it, the functions that later parts use are arbitrary data, which those parts explain
# and check. They are just too large to ship.

# We list the slots in use, nearest first. Then we list them again plus 2^16, in their role as components of the push.
def slot_listed(j: Nat) -> Nat: ...

# Each level of each dictionary is a tier. The push has one more at the bottom, for its terms. We number all patterns by dictionary, then by
# level from the top, and then by spelling. Each is its parent times its highest slot, which we give by its place in that list.
def tier_root(t: Nat) -> Nat: ...
def tier_end(t: Nat) -> Nat: ...
def pattern_total() -> Nat: ...
def pattern_parent(p: Nat) -> Nat: ...
def pattern_last(p: Nat) -> Nat: ...

def pattern_slot(p: Nat) -> Nat:
    return 0 if p <= pattern_parent(p) else slot_listed(pattern_last(p))

def pattern_root(p: Nat) -> Nat:
    return p if p <= pattern_parent(p) else pattern_root(pattern_parent(p))

@table(pattern_total() + 1)
def pattern_key(p: Nat) -> Nat:
    return 65536 * pattern_parent(p) + pattern_last(p) if p < pattern_total() else 0

def pattern_search(key: Nat, p: Nat, n: Nat) -> Nat:
    return p if n <= 1 else pattern_search(key, p + n // 2 if pattern_key(p + n // 2) <= key else p, (n + 1) // 2)

# Pattern p times the jth slot, if that is in tier t, and else zero.
def pattern_child(p: Nat, j: Nat, t: Nat, tries: Nat) -> Nat:
    q = 0 if tier_end(t + 1) <= p else pattern_search(65536 * p + j, tier_end(t + 1), tier_end(t) - tier_end(t + 1))
    return q if tries == 0 or q == 0 or pattern_key(q) == 65536 * p + j else pattern_child(p, j, t + 1, tries - 1)

def pattern_times(t: Nat, j: Nat, p: Nat) -> Nat:
    def restored(q: Nat) -> Nat:
        return 0 if q == 0 else pattern_child(q, pattern_last(p), t, 16)
    return (pattern_child(p, j, t, 16) if p <= pattern_parent(p) or pattern_slot(p) <= slot_listed(j)
            else restored(pattern_times(t + 1, j, pattern_parent(p))))

# A monomial's place in its block has a digit for each slot, from the lowest, which counts its variables of axis 1.
@table(pattern_total())
def block_length(p: Nat) -> Nat:
    def longer(q: Nat, r: Nat) -> Nat:
        return 1 if p <= q else 2 * block_length(q) - (block_length(r) if r < q and pattern_last(q) == pattern_last(p) else 0)
    return longer(pattern_parent(p), pattern_parent(pattern_parent(p)))

def block_stride(s: Nat, p: Nat) -> Nat:
    return block_length(p) if p <= pattern_parent(p) or pattern_slot(p) < s else block_stride(s, pattern_parent(p))

# Each tier has a stem for each pattern of the next. Its steps to that tier form a row, whose slots are in a stretch of the list.
def tier_stem(t: Nat) -> Nat: ...
def tier_listed(t: Nat) -> Nat: ...
def stem_total() -> Nat: ...
def stem_tier(r: Nat) -> Nat: ...
def stem_listed(r: Nat) -> Nat: ...
def stem_length(r: Nat) -> Nat: ...
def stem_key(r: Nat) -> Nat: ...

def stem_pattern(r: Nat) -> Nat:
    return tier_root(stem_tier(r)) + r - tier_stem(stem_tier(r))

# Each stem has a stretch of tapes 0 to 2, for its words, its monomials' words, and its monomials. Each pattern has one of tape 3.
def tape_length(t: Nat, r: Nat) -> Nat:
    return (stem_length(r) if t < 2 else 1) * (block_length(stem_pattern(r)) if 0 < t else 1)

@table(3 * stem_total() + pattern_total() + 1)
def tape_sum(i: Nat) -> Nat:
    return 0 if i == 0 else tape_sum(i - 1) + (
        tape_length((i - 1) // stem_total(), (i - 1) % stem_total()) if i <= 3 * stem_total() else block_length(i - 1 - 3 * stem_total()))

def tape_start(t: Nat, r: Nat) -> Nat:
    return tape_sum(t * stem_total() + r) - tape_sum(t * stem_total())

def tape_search(i: Nat, r: Nat, n: Nat) -> Nat:
    return r if n <= 1 else tape_search(i, r + n // 2 if tape_sum(r + n // 2) <= i else r, (n + 1) // 2)

def tape_owner(t: Nat, i: Nat) -> Nat:
    return tape_search(tape_sum(t * stem_total()) + i, t * stem_total(), stem_total() if t < 3 else pattern_total()) - t * stem_total()

@table(pattern_total())
def block_start(p: Nat) -> Nat:
    return tape_start(3, p) - tape_start(3, pattern_root(p))

# In the tables of words, rows and nodes, all the patterns come before the monomials.
stem_words = tape_start(0, stem_total())
row_total = stem_total() + tape_start(2, stem_total())
node_total = pattern_total() + tape_start(3, pattern_total())

def row_guess(i: Nat) -> Nat:
    r = i if i < stem_total() else tape_owner(2, i - stem_total())
    start = tape_start(0, r) if i < stem_total() else stem_words + tape_start(1, r) + (i - stem_total() - tape_start(2, r)) * stem_length(r)
    return 0x8000000000000 * stem_length(r) + 0x40000000 * stem_key(r) + (start + stem_length(r) - 1)

@table(stem_words)
def stem_word(i: Nat) -> Nat:
    r = tape_owner(0, i)
    row = row_guess(r)
    first = tier_listed(stem_tier(r))
    def word(j: Nat) -> Nat:
        q = pattern_times(stem_tier(r), first + j, stem_pattern(r)) if row_start(row) - row_place(row, slot_listed(j)) == i else 0
        return 0 if q == 0 else slot_listed(j) + 0x10000000000 * (q - tier_root(stem_tier(r)))
    return sum(word(j) for j in range(stem_listed(r)))

def block_word(i: Nat) -> Nat:
    r = tape_owner(1, i)
    place = (i - tape_start(1, r)) // stem_length(r)
    word = stem_word(tape_start(0, r) + (i - tape_start(1, r)) % stem_length(r))
    s = word_slot(word) if tier_listed(stem_tier(r)) == 0 else 0x10000
    low = block_stride(s, stem_pattern(r))
    return 0 if word == 0 else word_slot(word) + 0x10000 * low + 0x10000010000 * (
        block_start(tier_root(stem_tier(r)) + word_entry(word, 0)) + place + place // block_stride(s + 1, stem_pattern(r)) * low)

@table(stem_words + tape_start(1, stem_total()))
def step_word(i: Nat) -> Nat:
    return stem_word(i) if i < stem_words else block_word(i - stem_words)

def block_node(coarse: Nat, place: Nat, p: Nat) -> Nat:
    q = pattern_parent(p)
    low = block_stride(pattern_slot(p), p)
    axis = min(place // low, 1)
    def node(older: Nat) -> Nat:
        return 2 * word_slot(pattern_slot(p)) + axis + 0x80000 * (block_start(q) + place - axis * low if coarse == 0 else q - pattern_root(q)) + 2 ** 43 * (
            node_degree(older) + 1 + 16 * node_factorial(older) * ((block_length(q) if axis == 0 else place) // low))
    return 2 ** 47 if p <= pattern_parent(p) else node(block_node(coarse, place - axis * low, q))

@table(node_total)
def chain_node(i: Nat) -> Nat:
    p = tape_owner(3, i - pattern_total())
    return block_node(1, 0, i) if i < pattern_total() else block_node(0, i - pattern_total() - tape_start(3, p), p)

@table(node_total)
def chain_drop(i: Nat) -> Nat:
    root = pattern_root(i) if i < pattern_total() else pattern_total() + tape_start(3, pattern_root(tape_owner(3, i - pattern_total())))
    parent = root + node_parent(chain_node(i))
    return 2 ** 62 if parent == root else 0x100000000 * (node_last(chain_node(i)) - node_last(chain_node(parent))) + i - parent - 1

# The blocks of the first stems are also tensors, with a component for each choice of their axes.
def tensor_stems() -> Nat: ...

@table(tensor_stems() + 1)
def tensor_start(r: Nat) -> Nat:
    return 0 if r == 0 else tensor_start(r - 1) + 2 ** node_degree(chain_node(stem_pattern(r - 1)))

def tensor_search(i: Nat, r: Nat, n: Nat) -> Nat:
    return r if n <= 1 else tensor_search(i, r + n // 2 if tensor_start(r + n // 2) <= i else r, (n + 1) // 2)

def tensor_digits(p: Nat, axes: Nat) -> Nat:
    return 0 if axes == 0 else axes % 2 * block_stride(pattern_slot(p), p) + tensor_digits(pattern_parent(p), axes // 2)

@table(tensor_start(tensor_stems()))
def tensor_number(i: Nat) -> Nat:
    r = tensor_search(i, 0, tensor_stems())
    return block_start(stem_pattern(r)) + tensor_digits(stem_pattern(r), i - tensor_start(r))


# ===== graphs =====

# needs: packing
# ---- Graphs whose steps are variables ----
# The entries of their words are targets. The target zero stands for none.
def row_word(row: Nat, i: Nat) -> Nat:
    return step_word(row_start(row) - i)

# The word with the slot s, or else zero. The checker may not inline calls, so our innermost functions read their fields themselves.
def row_find(row: Nat, s: Nat) -> Nat:
    word = 0 if row < 0x8000000000000 else step_word(row % 0x40000000 - s % (row // 0x40000000 % 1024) % (row // 0x8000000000000))
    return word if word % 0x10000 == s else 0

# Its variables, and their targets, as lists.
def row_variable(row: Nat, i: Nat) -> Nat:
    return 2 * word_slot(row_word(row, i // 2)) + i % 2

def row_target(row: Nat, i: Nat) -> Nat:
    return word_entry(row_word(row, i // 2), i % 2)

# We discard a row unless each word is in its place. There is no slot zero.
@table(row_total)
def row_checked(r: Nat) -> Nat:
    row = row_guess(r)
    def fault(i: Nat, word: Nat) -> Nat:
        return 0 if word == 0 or word_slot(word) != 0 and row_place(row, word_slot(word)) == i and word_entry(word, 0) != 0 else 1
    return row if sum(fault(i, row_word(row, i)) for i in range(row_length(row))) == 0 else 0

# A graph is a stretch of rows. From node k, variable v leads to graph_step, unless that is zero.
def graph_size(g: Nat) -> Nat:
    return g % 0x100000000

def graph_row(g: Nat, k: Nat) -> Nat:
    return row_checked(g // 0x100000000 + k) if k < graph_size(g) else 0

def graph_step(g: Nat, k: Nat, v: Nat) -> Nat:
    return word_entry(row_find(graph_row(g, k), v // 2), v % 2)

def graph_width(g: Nat, k: Nat) -> Nat:
    return 2 * row_length(graph_row(g, k))

def graph_variable(g: Nat, k: Nat, i: Nat) -> Nat:
    return row_variable(graph_row(g, k), i)


# ===== dictionary =====

# needs: graphs
# ---- Dictionaries of monomials ----
# Dictionary d numbers some monomials, with all their divisors, from 0 for the empty one. Any other has the number dict_size.
# Its first dict_count(d, level) monomials include those that can be multiplied by that many more variables.
def dict_total() -> Nat: ...
def dict_levels() -> Nat: ...
def dict_counts(d: Nat, level: Nat) -> Nat: ...

def dict_count(d: Nat, level: Nat) -> Nat:
    return dict_counts(d, level) if level < dict_levels() else 0

@table(dict_total())
def dict_size(d: Nat) -> Nat:
    return dict_count(d, 0)

# Each level has a graph of the products that stay within it.
def dict_graphs(d: Nat, level: Nat) -> Nat: ...

def dict_graph(d: Nat, level: Nat) -> Nat:
    return dict_graphs(d, level) if level < dict_levels() else 0

@table(dict_total())
def dict_steps(d: Nat) -> Nat:
    return dict_graph(d, 0)

assert all(0 < dict_size(d) and all(dict_count(d, level + 1) <= dict_count(d, level) and graph_size(dict_graph(d, level)) == dict_count(d, level + 1)
                                    for level in range(dict_levels())) for d in range(dict_total()))

# Monomial k times variable v.
def dict_step(d: Nat, k: Nat, v: Nat) -> Nat:
    target = graph_step(dict_steps(d), k, v)
    return dict_size(d) if target == 0 else target

# Where its nodes start.
def dict_chain(d: Nat) -> Nat: ...

def dict_node(d: Nat, k: Nat) -> Nat:
    return chain_node(dict_chain(d) + k)

def dict_parent(d: Nat, k: Nat) -> Nat:
    return node_parent(dict_node(d, k))

def dict_last(d: Nat, k: Nat) -> Nat:
    return node_last(dict_node(d, k))

def dict_degree(d: Nat, k: Nat) -> Nat:
    return node_degree(dict_node(d, k))

def dict_factorial(d: Nat, k: Nat) -> Nat:
    return node_factorial(dict_node(d, k))

# The exponent of v.
def dict_power(d: Nat, v: Nat, k: Nat) -> Nat:
    return 0 if k <= dict_parent(d, k) else dict_power(d, v, dict_parent(d, k)) + (1 if dict_last(d, k) == v else 0)

assert all(dict_node(d, 0) == 0x800000000000 and all(k == 0 or (
    dict_step(d, dict_parent(d, k), dict_last(d, k)) == k and dict_degree(d, k) == dict_degree(d, dict_parent(d, k)) + 1
    and dict_factorial(d, k) == dict_factorial(d, dict_parent(d, k)) * dict_power(d, dict_last(d, k), k))
    for k in range(dict_size(d))) for d in range(dict_total()))

# Steps commute, and agree with that spelling.
def dict_sound(d: Nat, k: Nat, v: Nat) -> Nat:
    g = dict_steps(d)
    s = graph_step(g, k, v)
    return 1 if s == 0 or s < dict_size(d) and k < s and (
        dict_parent(d, s) == k and dict_last(d, s) == v
        or k != 0 and dict_parent(d, s) == dict_step(d, dict_parent(d, k), v) and dict_last(d, s) == dict_last(d, k)) and all(
        dict_step(d, dict_step(d, k, graph_variable(g, s, i)), v) == dict_step(d, s, graph_variable(g, s, i)) for i in range(graph_width(g, s))) else 0

assert all(dict_sound(d, k, graph_variable(dict_steps(d), k, i)) == 1
           for d in range(dict_total()) for k in range(graph_size(dict_steps(d))) for i in range(graph_width(dict_steps(d), k)))

# We compare the graph of each level with that of the next, along the rows of both.
def dict_nested(d: Nat, level: Nat, k: Nat, v: Nat) -> Nat:
    s = graph_step(dict_graph(d, level), k, v)
    return 1 if graph_step(dict_graph(d, level + 1), k, v) == (s if s < dict_count(d, level + 1) else 0) else 0

assert all(dict_nested(d, level, k, graph_variable(dict_graph(d, level + b), k, i)) == 1
           for d in range(dict_total()) for level in range(dict_levels()) for b in range(2)
           for k in range(graph_size(dict_graph(d, level + b))) for i in range(graph_width(dict_graph(d, level + b), k)))

# A dictionary can be placed at n, which adds n to all its slots. This is the number in e at n of monomial k of d at m.
def dict_twin(d: Nat, m: Nat, e: Nat, n: Nat, k: Nat) -> Nat:
    return 0 if k <= dict_parent(d, k) else dict_step(e, dict_twin(d, m, e, n, dict_parent(d, k)), dict_last(d, k) + 2 * m - 2 * n)

# A cursor c spells a placed monomial, from its highest variable, c / 2^32. It then falls by 1 + cursor_drop(c), until it is zero.
def dict_cursor(d: Nat, n: Nat, k: Nat) -> Nat:
    return 0 if k == 0 else 0x100000000 * (dict_last(d, k) + 2 * n) + (dict_chain(d) + k)

def cursor_drop(c: Nat) -> Nat:
    return chain_drop(c % 0x100000000)

assert all(dict_chain(d) + dict_size(d) <= 0x100000000 and all(
    dict_cursor(d, 0x100000, k) - 1 - chain_drop(dict_chain(d) + k) == dict_cursor(d, 0x100000, dict_parent(d, k))
    for k in range(dict_size(d))) for d in range(dict_total()))

# A monomial's pattern has all its variables along axis 0, and the monomials with one pattern form a block.
# Each dictionary with an even number is followed by one of its patterns.
def dict_pattern(d: Nat, k: Nat) -> Nat:
    return 0 if k <= dict_parent(d, k) else dict_step(d + 1, dict_pattern(d, dict_parent(d, k)), 2 * (dict_last(d, k) // 2))

assert dict_total() % 2 == 0 and all(dict_pattern(d, k) < dict_size(d + 1) if d % 2 == 0 else dict_last(d, k) % 2 == 0
                                     for d in range(dict_total()) for k in range(dict_size(d)))


# ===== masks =====

# ---- Masks: a bit for each variable of a decreasing list, from the first ----
# A mask deals the list out to the hands 0 and 1. It can also choose an axis for each slot of a pattern.
def mask_size(mask: Nat) -> Nat:
    return 0 if mask == 0 else mask_size(mask // 2) + mask % 2

# The place of its kth bit that is 1.
def mask_member(mask: Nat, k: Nat) -> Nat:
    return 0 if mask == 0 or k < mask % 2 else mask_member(mask // 2, k - mask % 2) + 1

# The axes that go to one hand.
def mask_axes(hand: Nat, mask: Nat, axes: Nat) -> Nat:
    rest = 0 if axes == 0 else mask_axes(hand, mask // 2, axes // 2)
    return 2 * rest + axes % 2 if mask % 2 == hand else rest

# The ties are the mask of the variables that equal the next. These remain when a pattern gets its axes.
def mask_ties(ties: Nat, axes: Nat) -> Nat:
    return 0 if ties == 0 else 2 * mask_ties(ties // 2, axes // 2) + (ties % 2 if axes % 2 == axes // 2 % 2 else 0)

# The number of later copies of the first variable in one hand.
def mask_copies(hand: Nat, ties: Nat, mask: Nat) -> Nat:
    return 0 if ties % 2 == 0 else mask_copies(hand, ties // 2, mask // 2) + (1 if mask // 2 % 2 == hand else 0)

# So that each split occurs once, hand 1 must take its copies of a variable first. If it does, we want the product of the factorials
# of the exponents in both hands, and else zero. This adds the first variable to that product for the rest.
def mask_longer(ties: Nat, mask: Nat, rest: Nat) -> Nat:
    return 0 if rest == 0 or mask % 2 == 0 and mask_copies(1, ties, mask) != 0 else (mask_copies(mask % 2, ties, mask) + 1) * rest

def mask_factorial(ties: Nat, mask: Nat) -> Nat:
    return 1 if ties == 0 else mask_longer(ties, mask, mask_factorial(ties // 2, mask // 2))

# The number of monomials in the block of a pattern with n slots.
def mask_block(ties: Nat, n: Nat) -> Nat:
    more = mask_copies(0, ties, 0)
    return 1 if n == 0 else (more + 2) * mask_block(ties // 2 ** (more + 1), n - 1 - more)


# ===== spans =====

# ---- Tables of whole numbers, which are much faster than reals ----
# The greatest one up to x, from low to below low + 2 step.
def whole_search(x: Real, low: Nat, step: Nat) -> Nat:
    return low if step == 0 else whole_search(x, low if x < low + step else low + step, step // 2)

# Some tables hold lists of very different lengths, one after another. Of n lists from j on, one owns entry i.
def span_room() -> Nat: ...
def span_length(kind: Nat, j: Nat) -> Nat: ...

@table(6, span_room() + 1)
def span_start(kind: Nat, j: Nat) -> Nat:
    return 0 if j == 0 else span_start(kind, j - 1) + span_length(kind, j - 1)

def span_owner(kind: Nat, i: Nat, j: Nat, n: Nat) -> Nat:
    return j if n <= 1 else span_owner(kind, i, j + n // 2 if span_start(kind, j + n // 2) <= i else j, (n + 1) // 2)


# ===== tallies =====

# needs: spans
# ---- Tallies: sums of products, with a bound on their error in the same word ----
# A signed number is twice its size, plus one if it is negative. In the unit 2^-62 we call it wide.
def signed_sub(a: Nat, b: Nat) -> Nat:
    return 2 * (b - a) + 1 if a < b else 2 * (a - b)

def signed_value(s: Nat) -> Real:
    return s // 2 if s % 2 == 0 else -real(s // 2)

# The search is slow, and most numbers are small.
def signed_near(x: Real) -> Nat:
    half = 0x1000000000000 if abs(x) < 0.00006 else 0x4000000000000000
    return signed_sub(whole_search(0x4000000000000000 * x + half + 1 / 3, 0, half), half)

def signed_times(s: Nat, t: Nat) -> Nat:
    a = s // 0x100000000
    b = t // 0x100000000
    return 2 * (a * b + (a * (t % 0x100000000) + b * (s % 0x100000000)) // 0x100000000) + (s + t) % 2

# An offset, plus the nearest whole number to its ratio to `under`.
def signed_code(offset: Nat, under: Nat, s: Nat) -> Nat:
    size = (s // 2 + under // 2) // under
    return offset + size if s % 2 == 0 else offset - size

# A tally is a base times its radius, plus its centre, which is at most some ratio times the radius. So we can just add tallies.
# This one is for the product of two wide numbers, times 2^62 / under. It would be slower to call the functions above.
def tally_times(base: Nat, ratio: Nat, under: Nat, s: Nat, t: Nat) -> Nat:
    a = s // 0x100000000
    b = t // 0x100000000
    size = (a * b + (a * (t % 0x100000000) + b * (s % 0x100000000)) // 0x100000000 + under // 2) // under
    return base * (size // ratio + 1) + size - 2 * size * ((s + t) % 2)

# The form of some tallies gives their base, and a gain by which we divide all their terms.
def tally_base(form: Nat) -> Nat:
    return 2 ** (33 + form // 32 % 28)

def tally_gain(form: Nat) -> Nat:
    return 2 ** (3 + form % 32)

# A greater base is more precise, but has room for fewer terms. With this ratio, we lose the centre only if there were too many.
def tally_ratio(base: Nat) -> Nat:
    return (base // 0x100000000) * (base // 0x200000000)

def tally_radius(base: Nat, tally: Nat) -> Nat:
    return (tally + base // 2) // base if tally < 0xf000000000000000 else 2 * tally

# Half the base more than the centre.
def tally_low(base: Nat, tally: Nat) -> Nat:
    return (tally + base // 2) % base

def tally_centre(base: Nat, tally: Nat) -> Nat:
    return signed_sub(tally_low(base, tally), base // 2)

def tally_top(base: Nat, tally: Nat) -> Nat:
    return tally_centre(base, tally) // 2 + tally_radius(base, tally)

# A greater ratio gives us the centre only modulo the base. But such a tally for 4096 times a number can refine an ordinary one.
def tally_refined(base: Nat, tally: Nat, fine: Nat) -> Nat:
    old = tally_low(base, tally)
    low = old + (tally_low(base, fine) + 4096 * (base - old)) % base // 4096 - base // 8192
    radius = fine // base // 4096 + 4
    return base * radius + low - base // 2 if 0 < low and low < base and radius + tally_radius(base, tally) < base // 8192 else tally

# A bound on the product of two tallies.
def tally_product(base: Nat, a: Nat, b: Nat) -> Real:
    s = tally_centre(base, a)
    t = tally_centre(base, b)
    p = tally_radius(base, a)
    q = tally_radius(base, b)
    return -real(s // 2 - p) * (t // 2 - q) if (s + t) % 2 == 1 and p <= s // 2 and q <= t // 2 else real(s // 2 + p) * (t // 2 + q)


# Left out here: 135 repetitive lines, which define lattice_dim, lattice_scale, lattice_entry, lattice_radicand, lattice_edge, lattice_minor, lattice_spacing, box_count, box_digit, box_position, box_distance, site_box and more.

# ===== symmetry =====

# needs: cavity
# ---- Symmetries of the lattice ----
# If coordinate l is measured in units of turn_axis(l), the edges and the symmetries have exact entries.
def turn_radicand(l: Nat) -> Nat: ...

@table(lattice_dim())
def turn_axis(l: Nat) -> Real:
    return sqrt(turn_radicand(l))

assert all(0 < turn_radicand(l) and all(lattice_entry(k, l) == 0 or lattice_radicand(k, l) == turn_radicand(l)
                                        for k in range(lattice_dim())) for l in range(lattice_dim()))

# Symmetry g has the matrix turn_entry in those units, and takes edge k to a site turn_edge(g, k).
def turn_total() -> Nat: ...
def turn_entry(g: Nat, k: Nat, l: Nat) -> Real: ...
def turn_edge(g: Nat, k: Nat) -> Nat: ...

assert all(sum(turn_entry(g, c, k) * turn_entry(g, c, l) * turn_radicand(c) for c in range(lattice_dim()))
           == (real(turn_radicand(k)) if k == l else 0)
           for g in range(turn_total()) for k in range(lattice_dim()) for l in range(lattice_dim()))
assert all(turn_edge(g, k) < site_count and all(
    sum((real(box_digit(site_box(), turn_edge(g, k), c)) - site_box()) * lattice_entry(c, l) for c in range(lattice_dim()))
    == sum(turn_entry(g, l, c) * lattice_entry(k, c) for c in range(lattice_dim())) for l in range(lattice_dim()))
    for g in range(turn_total()) for k in range(lattice_dim()))

@table(turn_total(), lattice_dim(), lattice_dim())
def turn_matrix(g: Nat, k: Nat, l: Nat) -> Real:
    return turn_entry(g, k, l) * turn_axis(k) / turn_axis(l)

# They form a group, with the identity first.
def turn_times(g: Nat, h: Nat) -> Nat: ...

assert all(turn_times(g, h) < turn_total() and all(
    turn_entry(turn_times(g, h), k, l) == sum(turn_entry(g, k, c) * turn_entry(h, c, l) for c in range(lattice_dim()))
    for k in range(lattice_dim()) for l in range(lattice_dim())) for g in range(turn_total()) for h in range(turn_total()))
assert 0 < turn_total() and all(turn_times(0, h) == h and all(
    f == g or turn_times(f, h) != turn_times(g, h) for f in range(turn_total()) for g in range(turn_total())) for h in range(turn_total()))

# The image of a site that is closer than site_reach.
@table(turn_total(), site_count)
def turn_site(g: Nat, n: Nat) -> Nat:
    return site_origin + sum(
        box_digit(site_box(), n, k) * turn_edge(g, k) + site_box() * site_origin for k in range(lattice_dim())) - sum(
        box_digit(site_box(), n, k) * site_origin + site_box() * turn_edge(g, k) for k in range(lattice_dim()))

# Some symmetry takes each site of the cavity to the representative of its orbit.
def orbit_count() -> Nat: ...
def orbit_site(o: Nat) -> Nat: ...
def orbit_of(n: Nat) -> Nat: ...
def orbit_turn(n: Nat) -> Nat: ...

assert all(orbit_site(o) < site_count and site_distance(orbit_site(o)) <= cavity_radius() for o in range(orbit_count()))
assert all(cavity_radius() < site_distance(n) or (
    orbit_of(n) < orbit_count() and orbit_turn(n) < turn_total() and turn_site(orbit_turn(n), n) == orbit_site(orbit_of(n)))
    for n in range(site_count))

@table(orbit_count())
def orbit_size(o: Nat) -> Nat:
    return sum(1 if orbit_of(n) == o and site_distance(n) <= cavity_radius() else 0 for n in range(site_count))


# ===== flow =====

# needs: symmetry dictionary
# ---- The polynomial flow ----
# In a dictionary, zeta at site n has the slot n, and xi there has site_count + n. We move it to a site by placing it at that site's number.
slot_mark = site_count + site_origin

@table(turn_total(), 2 * site_count)
def turn_slot(g: Nat, s: Nat) -> Nat:
    return turn_site(g, s % site_count) + s // site_count * site_count

# One vector of polynomials holds the whole state. Its terms without xi, plus flow_noise times xi, are the origin's displacement. The others
# are the push, the velocity of the origin's zeta. Dictionary 0 is for the former, 4 for the latter, and 6 for a seed.
def flow_noise() -> Real: ...
def flow_radius() -> Real: ...
def flow_degree() -> Nat: ...

assert lattice_dim() == 2 and 0 < site_origin and site_count < 0x8000 and 7 < dict_total()
assert 0 < flow_noise() and 0 <= flow_radius() and 3 * flow_radius() < site_reach
assert dict_count(0, flow_degree() + 1) == 0

@table(site_count)
def site_near(n: Nat) -> Nat:
    return 1 if site_distance(n) <= flow_radius() else 0

# Whether a slot is within the radius, and of one of so many kinds.
def slot_near(kinds: Nat, s: Nat) -> Nat:
    return site_near(s % site_count) if s < kinds * site_count else 0

assert all(d // 2 == 1 or k == 0 or slot_near(2 if d // 4 == 1 else 1, dict_last(d, k) // 2) != 0 for d in range(dict_total()) for k in range(dict_size(d)))

# A polynomial is given by its jets, the means of its derivatives. Ours is the sum of the images of the seed, so it is exactly symmetric.
def seed_jet(c: Nat, k: Nat) -> Real: ...

# The seed's jet at j times the image of monomial k of dictionary d, around site n.
def seed_turned(g: Nat, d: Nat, n: Nat, c: Nat, j: Nat, k: Nat) -> Real:
    v = dict_last(d, k)
    def term(l: Nat, i: Nat) -> Real:
        return turn_matrix(g, l, v % 2) * seed_turned(g, d, n, c, i, dict_parent(d, k)) if i < dict_size(6) and dict_parent(d, k) < k else 0
    return sum(turn_matrix(g, l, c) * seed_jet(l, j) if k == 0 else 0 if turn_matrix(g, l, v % 2) == 0
               else term(l, dict_step(6, j, 2 * turn_slot(g, v // 2 + site_origin - n) + l)) for l in range(lattice_dim()))

# The same walk among the patterns is much shorter. For most symmetries, it ends at one that the seed doesn't use.
def seed_uses(j: Nat) -> Nat: ...

def seed_meets(g: Nat, d: Nat, n: Nat, j: Nat, k: Nat) -> Nat:
    return seed_uses(j) if k <= dict_parent(d, k) else seed_meets(
        g, d, n, dict_step(7, j, 2 * turn_slot(g, dict_last(d, k) // 2 + site_origin - n)), dict_parent(d, k))

assert all(seed_uses(dict_pattern(6, j)) != 0 or seed_jet(c, j) == 0 for j in range(dict_size(6)) for c in range(lattice_dim()))

def seed_sum(d: Nat, n: Nat, c: Nat, k: Nat) -> Real:
    return sum(0 if seed_meets(g, d, n, 0, k) == 0 else seed_turned(g, d, n, c, 0, k) for g in range(turn_total()))

@table(lattice_dim(), dict_size(0) + 1)
def flow_jet(c: Nat, k: Nat) -> Real:
    return seed_sum(0, site_origin, c, k) if k < dict_size(0) else 0

def flow_linear(a: Nat, n: Nat, c: Nat) -> Real:
    return flow_jet(a, dict_step(0, 0, 2 * n + c))

# The pushes of different sites share many monomials, so we centre each term on its highest xi. From that monomial, the variable that it
# moves leads along a graph to the term's number. That is spelt like a monomial. There is another such graph for the patterns.
def push_graph(coarse: Nat) -> Nat: ...
def push_count() -> Nat: ...

@table(push_count())
def push_jet(term: Nat) -> Real:
    return 0 if term < dict_size(4) else seed_sum(4, dict_last(4, term) // 2, dict_last(4, term) % 2, dict_parent(4, term))

def push_spelt(coarse: Nat, k: Nat, v: Nat) -> Nat:
    d = 4 + coarse
    term = graph_step(push_graph(coarse), k, v)
    return 1 if term == 0 or dict_size(d) <= term and dict_parent(d, term) == k and dict_last(d, term) == v and slot_near(1, v // 2) != 0 and (
        k != 0 and dict_last(d, k) // 2 == slot_mark and (coarse == 1 or graph_step(push_graph(1), dict_pattern(4, k), 2 * (v // 2)) != 0)) else 0

assert all(graph_size(push_graph(coarse)) == dict_size(4 + coarse) and all(
    push_spelt(coarse, k, graph_variable(push_graph(coarse), k, i)) == 1
    for k in range(graph_size(push_graph(coarse))) for i in range(graph_width(push_graph(coarse), k))) for coarse in range(2))

# No term is missing. This counts the gaps in j times the block of an image of the seed's monomial k, if d is placed at n.
def seed_gaps(g: Nat, d: Nat, n: Nat, j: Nat, k: Nat) -> Nat:
    return sum(1 - (dict_size(0) - j if d == 0 else graph_step(push_graph(0), j, 4 * site_origin + l - 2 * n)) if k <= dict_parent(6, k) else seed_gaps(
        g, d, n, dict_step(d, j, 2 * (turn_slot(g, dict_last(6, k) // 2) + site_origin) + l - 2 * n), dict_parent(6, k)) for l in range(lattice_dim()))

def seed_top(g: Nat, k: Nat) -> Nat:
    return 0 if k <= dict_parent(6, k) else max(turn_slot(g, dict_last(6, k) // 2) - site_count, seed_top(g, dict_parent(6, k)))

assert all(sum(abs(seed_jet(c, k)) for c in range(lattice_dim())) == 0 or all(
    (seed_gaps(g, 0, site_origin, 0, k) if seed_top(g, k) == 0 else seed_gaps(g, 4, seed_top(g, k), 0, k)) == 0 for g in range(turn_total()))
    for k in range(dict_size(6)))

# The divergence is the push's dot product with the gradient of zeta^2 / 2 - xi . m / flow_noise, summed over all sites, where m is the
# displacement without its xi. Dictionary 2 holds both these leads. It keeps them apart by putting that zeta in the distant slot 1.
def lead_jet(k: Nat) -> Real:
    v = dict_last(2, k)
    return (-flow_jet(v % 2, dict_twin(2, 0, 0, 0, dict_parent(2, k))) / flow_noise() if slot_mark <= v // 2
            else 1 if v // 2 == 1 and dict_parent(2, k) == dict_step(2, 0, v) else 0)

assert slot_near(2, 1) == 0 and all(dict_step(2, dict_step(2, 0, 2 + c), 2 + c) < dict_size(2) and all(
    dict_step(2, dict_twin(0, 0, 2, 0, k), 2 * slot_mark + c) < dict_size(2) for k in range(dict_size(0))) for c in range(2))


# ===== probes =====

# needs: flow
# ---- Probes: the pairs of linear functions of the displacements whose distributions we need ----
# The first function is the sum over j of arrow(j) . u(site(j)), normalised. For the second, the arrows turn by 90°.
def shape_length(s: Nat) -> Nat: ...
def shape_site(s: Nat, j: Nat) -> Nat: ...
def shape_arrow(s: Nat, j: Nat) -> Nat: ...

# Two probes may have the same shape. In one of them, we multiply the nonlinear terms of degree n by probe_stretch^n.
def probe_count() -> Nat: ...
def probe_shape(p: Nat) -> Nat: ...
def probe_stretched(p: Nat) -> Nat: ...

def probe_stretch(p: Nat) -> Real:
    return sqrt(5 / 3) ** probe_stretched(p)

def probe_length(p: Nat) -> Nat:
    return shape_length(probe_shape(p))

def probe_site(p: Nat, j: Nat) -> Nat:
    return shape_site(probe_shape(p), j)

def probe_arrow(p: Nat, j: Nat) -> Nat:
    return shape_arrow(probe_shape(p), j)

assert lattice_dim() == 2
assert all(probe_site(p, j) < site_count and site_distance(probe_site(p, j)) + flow_radius() < site_reach
           and all(k == j or probe_site(p, k) != probe_site(p, j) for k in range(probe_length(p)))
           for p in range(probe_count()) for j in range(probe_length(p)))

@table(probe_count())
def probe_norm(p: Nat) -> Real:
    return sqrt(sum(site_distance(probe_arrow(p, j)) ** 2 for j in range(probe_length(p))))

def probe_coeff(p: Nat, j: Nat, a: Nat, c: Nat) -> Real:
    return (site_position(probe_arrow(p, j), c) if a == 0 else -site_position(probe_arrow(p, j), 1) if c == 0
            else site_position(probe_arrow(p, j), 0)) / probe_norm(p)

# A probe that serves only a test has no use for its second function, so we may condition on a more helpful linear form.
def shape_guided(s: Nat) -> Nat: ...
def shape_guide(s: Nat, n: Nat, c: Nat) -> Real: ...

def probe_guided(p: Nat) -> Nat:
    return shape_guided(probe_shape(p))

# The coefficient of zeta(n, c) in the linear part of function a, or in the guide that replaces it.
def probe_linear(p: Nat, a: Nat, n: Nat, c: Nat) -> Real:
    def leg(j: Nat, s: Nat) -> Real:
        return 0 if slot_near(1, s) == 0 else sum(probe_coeff(p, j, a, b) * flow_linear(b, s, c) for b in range(lattice_dim()))
    return shape_guide(probe_shape(p), n, c) if a * probe_guided(p) != 0 else sum(
        leg(j, n + site_origin - probe_site(p, j)) if probe_site(p, j) <= n + site_origin else 0 for j in range(probe_length(p)))

def probe_cov(p: Nat, a: Nat, b: Nat) -> Real:
    return sum(probe_linear(p, a, n, c) * probe_linear(p, b, n, c) for n in range(site_count) for c in range(lattice_dim()))

# The linear parts are width z0 and shear z0 + height z1, for orthonormal forms z with the coefficients probe_direction.
@table(probe_count())
def probe_width(p: Nat) -> Real:
    return sqrt(probe_cov(p, 0, 0))

@table(probe_count())
def probe_shear(p: Nat) -> Real:
    return probe_cov(p, 0, 1) / probe_width(p)

@table(probe_count())
def probe_height(p: Nat) -> Real:
    return sqrt(probe_cov(p, 1, 1) - probe_shear(p) ** 2)

assert all(0 < probe_norm(p) and 0 < probe_width(p) and 0 < probe_height(p) for p in range(probe_count()))

def probe_direction(p: Nat, k: Nat, n: Nat, c: Nat) -> Real:
    return probe_linear(p, 0, n, c) / probe_width(p) if k == 0 else (
        probe_linear(p, 1, n, c) - probe_shear(p) * (probe_linear(p, 0, n, c) / probe_width(p))) / probe_height(p)

# We will know the moments of the nonlinear parts Y, given z, up to this order.
def probe_exact() -> Nat: ...

def probe_order(p: Nat) -> Nat:
    return 3 if p < probe_exact() else 4 if p == probe_exact() else 2

# The same, if they have j copies of the second function. Guided probes have little use for that.
def probe_known(p: Nat, j: Nat) -> Nat:
    return probe_order(p) if j == 0 or probe_guided(p) == 0 else 2

# Given z, the mean of Y0^i Y1^j is a series of Hermite polynomials in z0 and z1. We will check that these are its coefficients,
# up to an error whose root mean square is at most probe_error(p, i + j).
def probe_moment(p: Nat, i: Nat, j: Nat, k: Nat, l: Nat) -> Real: ...
def probe_error(p: Nat, order: Nat) -> Real: ...

def probe_size(order: Nat) -> Nat:
    return order * flow_degree() + 1

# After those of all the probes come those of the probe of order 4, if we stretch it only across z. They are series in z / sqrt(5 / 3).
def probe_full(stretched: Nat) -> Nat:
    return probe_exact() if stretched == 0 else probe_count()

# If the probe is a bond, we will check that some permutation of the noise takes Y to -Y, up to an error of this mean square.
def probe_overlap(p: Nat) -> Real: ...

def probe_bond(p: Nat) -> Nat:
    return 1 if probe_length(p) == 2 and probe_arrow(p, 0) + probe_arrow(p, 1) == 2 * site_origin and probe_guided(p) == 0 else 0

# We will also check bounds on a few fourth moments of one function around a centre, with the weights exp(tilt z0 - tilt^2 / 2).
def fourth_count() -> Nat: ...
def fourth_probe(f: Nat) -> Nat: ...
def fourth_axis(f: Nat) -> Nat: ...
def fourth_tilt(f: Nat) -> Real: ...
def fourth_centre(f: Nat) -> Real: ...
def fourth_value(f: Nat) -> Real: ...

assert all(fourth_probe(f) < probe_count() for f in range(fourth_count()))


# ===== legs =====

# needs: flow probes
# ---- The derivatives of the flow's nonlinear part, along the directions of each probe ----
@table(2, lattice_dim(), dict_size(0))
def bend_jet(stretched: Nat, c: Nat, x: Nat) -> Real:
    return 0 if dict_degree(0, x) == 1 else (sqrt(5 / 3) ** stretched) ** dict_degree(0, x) * flow_jet(c, x)

# The Taylor coefficients of the orders (k, l) have numbers, and all those beyond the degree may share one.
def order_count() -> Nat: ...
def order_part(r: Nat, axis: Nat) -> Nat: ...
def order_number(k: Nat, l: Nat) -> Nat: ...

@table(order_count())
def order_level(r: Nat) -> Nat:
    return order_part(r, 0) + order_part(r, 1)

assert all(order_number(k, l) < order_count() and (order_part(order_number(k, l), 0) == k and order_part(order_number(k, l), 1) == l
                                                   or flow_degree() < k + l and flow_degree() < order_level(order_number(k, l)))
           for k in range(3 * flow_degree() + 1) for l in range(3 * flow_degree() + 1))

# A factor is the Taylor coefficient of some order r of function a, or of a leg's component a, and has the number 2 r + a.
# In a product that starts with i copies of function 0, this is factor n.
factor_count = 2 * order_count()

def factor_number(i: Nat, n: Nat, k: Nat, l: Nat) -> Nat:
    return 2 * order_number(k, l) + (0 if n < i else 1)

# A leg is the part of a probe that comes from one of its sites.
def leg_start(p: Nat) -> Nat: ...
def leg_probe(g: Nat) -> Nat: ...

leg_count = leg_start(probe_count())

assert all(leg_probe(leg_start(p) + j) == p for p in range(probe_count()) for j in range(probe_length(p)))

# The share in factor s of the derivative of the leg's component c.
@table(leg_count, factor_count, lattice_dim())
def leg_coeff(g: Nat, s: Nat, c: Nat) -> Real:
    return probe_coeff(leg_probe(g), g - leg_start(leg_probe(g)), s % 2, c) / (factorial(order_part(s // 2, 0)) * factorial(order_part(s // 2, 1)))

# A derivative's jet at monomial x is a sum over the steps from there to level n.
def leg_width(n: Nat, x: Nat) -> Nat:
    return graph_width(dict_graph(0, n), x)

def leg_target(n: Nat, x: Nat, i: Nat) -> Nat:
    return row_target(graph_row(dict_graph(0, n), x), i)

def leg_direction(p: Nat, k: Nat, v: Nat) -> Real:
    return probe_direction(p, k, v // 2, v % 2)

def leg_variable(p: Nat, j: Nat, n: Nat, x: Nat, i: Nat) -> Nat:
    return graph_variable(dict_graph(0, n), x, i) + 2 * probe_site(p, j) - 2 * site_origin


# ===== folds =====

# needs: symmetry
# ---- Folds: a symmetric sum over monomials needs only one of each set of images ----
# A fold is a group of symmetries about the point halfway to the site fold_end, with the identity first.
def fold_count() -> Nat: ...
def fold_end(f: Nat) -> Nat: ...
def fold_order(f: Nat) -> Nat: ...
def fold_turn(f: Nat, g: Nat) -> Nat: ...

# The image of the origin.
def fold_shift(f: Nat, g: Nat) -> Nat:
    return site_origin if turn_site(fold_turn(f, g), fold_end(f)) == fold_end(f) else fold_end(f)

assert all(0 < fold_order(f) and fold_end(f) < site_count and site_distance(fold_end(f)) < site_reach for f in range(fold_count()))
assert all(fold_turn(f, g) < turn_total() and turn_times(fold_turn(f, 0), fold_turn(f, g)) == fold_turn(f, g)
           and (turn_site(fold_turn(f, g), fold_end(f)) == fold_end(f) or turn_site(fold_turn(f, g), fold_end(f)) + fold_end(f) == 2 * site_origin)
           and all(sum(1 if turn_times(fold_turn(f, h), fold_turn(f, g)) == t else 0 for h in range(fold_order(f)))
                   == sum(1 if fold_turn(f, h) == t else 0 for h in range(fold_order(f))) for t in range(turn_total()))
           for f in range(fold_count()) for g in range(fold_order(f)))

def fold_scramble(x: Nat) -> Nat:
    return x * x % 1000003 * x % 999983

# An erratic function of the image of site n. A monomial's hash g is the sum of this over its sites.
# It counts only if its hash 0 is the greatest, and then has the weight fold_order over the number of hashes that tie.
@table(fold_count(), turn_total(), site_count)
def fold_hash(f: Nat, g: Nat, n: Nat) -> Nat:
    def twice(k: Nat) -> Nat:
        return 2 * box_digit(site_box(), n, k)
    def centre(k: Nat) -> Nat:
        return box_digit(site_box(), fold_end(f), k) + site_box()
    return fold_scramble(site_count + sum(twice(k) * turn_edge(fold_turn(f, g), k) + centre(k) * site_origin for k in range(lattice_dim()))
                         - sum(twice(k) * site_origin + centre(k) * turn_edge(fold_turn(f, g), k) for k in range(lattice_dim())))


# ===== mirrors =====

# needs: probes folds
# ---- The symmetries of the probes ----
# Each of the first probes has a fold, whose elements keep or reverse the order of its sites and arrows.
def union_count() -> Nat: ...
def probe_fold(p: Nat) -> Nat: ...

def mirror_leg(p: Nat, g: Nat, j: Nat) -> Nat:
    return j if fold_shift(probe_fold(p), g) == site_origin else probe_length(p) - 1 - j

assert probe_exact() <= union_count() and union_count() <= probe_count()
assert all(probe_fold(p) < fold_count() and all(
    probe_arrow(p, j) < site_count and site_distance(probe_arrow(p, j)) < site_reach
    and turn_site(fold_turn(probe_fold(p), g), probe_arrow(p, j)) == probe_arrow(p, mirror_leg(p, g, j))
    and site_distance(fold_shift(probe_fold(p), g)) + site_distance(probe_site(p, j)) < site_reach
    and fold_shift(probe_fold(p), g) + turn_site(fold_turn(probe_fold(p), g), probe_site(p, j)) - site_origin == probe_site(p, mirror_leg(p, g, j))
    for g in range(fold_order(probe_fold(p))) for j in range(probe_length(p))) for p in range(union_count()))

# They preserve the first function, and multiply the second by their determinant.
def mirror_sign(p: Nat, g: Nat) -> Real:
    t = fold_turn(probe_fold(p), g)
    return turn_entry(t, 0, 0) * turn_entry(t, 1, 1) - turn_entry(t, 0, 1) * turn_entry(t, 1, 0)

assert all(fourth_probe(f) < union_count() and fourth_axis(f) < 2 for f in range(fourth_count()))


# ===== unions =====

# needs: legs mirrors
# ---- The first few probes, each on one dictionary ----
# We keep the derivatives of their legs. A table that used itself would run on one core, so we write out the first three levels.
union_legs = leg_start(union_count())

@table(union_count(), 2, 2 * site_count)
def union_direction(p: Nat, k: Nat, v: Nat) -> Real:
    return leg_direction(p, k, v)

def leg_rate(g: Nat, n: Nat, l: Nat, x: Nat, i: Nat) -> Real:
    p = leg_probe(g)
    return 0 if leg_target(n, x, i) == 0 else union_direction(p, l - n, leg_variable(p, g - leg_start(p), n, x, i))

@table(union_legs, lattice_dim(), 2, dict_count(0, 1))
def leg_first(g: Nat, c: Nat, l: Nat, x: Nat) -> Real:
    return sum(leg_rate(g, 0, l, x, i) * bend_jet(probe_stretched(leg_probe(g)), c, leg_target(0, x, i)) for i in range(leg_width(0, x)))

@table(union_legs, lattice_dim(), 3, dict_count(0, 2))
def leg_second(g: Nat, c: Nat, l: Nat, x: Nat) -> Real:
    return sum(leg_rate(g, 1, l, x, i) * leg_first(g, c, min(l, 1), leg_target(1, x, i)) for i in range(leg_width(1, x)))

@table(union_legs, lattice_dim(), 4, dict_count(0, 3))
def leg_third(g: Nat, c: Nat, l: Nat, x: Nat) -> Real:
    return sum(leg_rate(g, 2, l, x, i) * leg_second(g, c, min(l, 2), leg_target(2, x, i)) for i in range(leg_width(2, x)))

def leg_jet(g: Nat, c: Nat, n: Nat, l: Nat, x: Nat) -> Real:
    return (bend_jet(probe_stretched(leg_probe(g)), c, x) if n == 0 else leg_first(g, c, l, x) if n == 1 else leg_second(g, c, l, x) if n == 2
            else leg_third(g, c, l, x) if n == 3
            else sum(leg_rate(g, n - 1, l, x, i) * leg_jet(g, c, n - 1, min(l, n - 1), leg_target(n - 1, x, i)) for i in range(leg_width(n - 1, x))))

# This dictionary holds the terms of all the legs.
def union_dict(p: Nat) -> Nat: ...

assert all(7 < union_dict(p) and union_dict(p) < dict_total() and union_dict(p) % 2 == 0 and all(
    dict_degree(0, x) == 1 or dict_twin(0, probe_site(p, j), union_dict(p), site_origin, x) < dict_size(union_dict(p))
    for j in range(probe_length(p)) for x in range(dict_size(0))) for p in range(union_count()))

# The jets of factor s.
def union_jet(p: Nat, s: Nat, x: Nat) -> Real:
    def part(g: Nat, y: Nat) -> Real:
        return sum(leg_coeff(g, s, c) * leg_jet(g, c, order_level(s // 2), order_part(s // 2, 1), y)
                   for c in range(lattice_dim())) if y < dict_count(0, order_level(s // 2)) else 0
    return sum(part(leg_start(p) + j, dict_twin(union_dict(p), site_origin, 0, probe_site(p, j), x)) for j in range(probe_length(p)))

# Those of the tilted function whose fourth moment we need.
def fourth_jet(f: Nat, x: Nat) -> Real:
    p = fourth_probe(f)
    return sum(fourth_tilt(f) ** k * union_jet(p, 2 * order_number(k, 0) + fourth_axis(f), x) if x < dict_count(union_dict(p), k) else 0
               for k in range(flow_degree() + 1 if x < dict_count(union_dict(p), 1) else 1))

# Hash g under fold f, of monomial k of dictionary d.
def dict_hash(f: Nat, g: Nat, d: Nat, k: Nat) -> Nat:
    return 0 if k <= dict_parent(d, k) else fold_hash(f, g, dict_last(d, k) // 2) + dict_hash(f, g, d, dict_parent(d, k))


# ===== notes =====

# needs: unions
# ---- Notes: the variables of a dictionary, from the commonest to the rarest ----
# The dictionaries 2 e and 2 e + 1 may number their slots again. Slot s then has the notes 2 s and 2 s + 1.
def note_slots(e: Nat) -> Nat: ...
def note_site(e: Nat, s: Nat) -> Nat: ...
def note_slot(e: Nat, site: Nat) -> Nat: ...

def note_listed(e: Nat, site: Nat) -> Nat:
    return 1 if note_slot(e, site) < note_slots(e) and note_site(e, note_slot(e, site)) == site else 0

assert all(note_slots(d // 2) == 0 or all(note_site(d // 2, s) < site_count and note_slot(d // 2, note_site(d // 2, s)) == s for s in range(note_slots(d // 2)))
           and all(x == 0 or note_listed(d // 2, dict_last(d, x) // 2) == 1 for x in range(dict_size(d))) for d in range(dict_total()))

# The slots from rank_start(e, t) up to rank_end(e, t) count as being as rare as t - 1. Its images under a probe's fold must be among them.
def rank_start(e: Nat, t: Nat) -> Nat: ...
def rank_end(e: Nat, t: Nat) -> Nat: ...

assert all(rank_end(e, 0) == 0 and all(rank_start(e, t) <= rank_end(e, t) and all(
    rank_end(e, s + 1) < rank_end(e, t) if s < rank_start(e, t) else rank_end(e, s + 1) == rank_end(e, t) if s < rank_end(e, t) else rank_end(e, t) < rank_end(e, s + 1)
    for s in range(note_slots(e))) for t in range(note_slots(e) + 1)) for e in range(dict_total() // 2))

def rank_kept(e: Nat, fold: Nat, g: Nat, s: Nat) -> Nat:
    image = fold_shift(fold, g) + turn_site(fold_turn(fold, g), note_site(e, s)) - site_origin
    return 1 if (site_distance(fold_shift(fold, g)) + site_distance(note_site(e, s)) < site_reach and note_listed(e, image) == 1
                 and rank_end(e, note_slot(e, image) + 1) == rank_end(e, s + 1)) else 0

assert all(rank_kept(union_dict(p) // 2, probe_fold(p), g, s) == 1
           for p in range(union_count()) for g in range(fold_order(probe_fold(p))) for s in range(note_slots(union_dict(p) // 2)))

# Of a monomial: its product with a note, and how many levels hold it.
def note_step(d: Nat, x: Nat, v: Nat) -> Nat:
    return dict_step(d, x, 2 * note_site(d // 2, v // 2) + v % 2)

def note_levels(d: Nat, x: Nat) -> Nat:
    return sum(1 if x < dict_count(d, n) else 0 for n in range(dict_levels()))


# ===== tones =====

# needs: notes spans
# ---- Tones: the monomials of the Taylor coefficients, with their steps in the order of the notes ----
# Only the probe of order 4 needs more than one level of those.
tone_deep = union_dict(probe_exact())

def tone_depth(d: Nat) -> Nat:
    return 0 if note_slots(d // 2) == 0 else dict_levels() if d == tone_deep else 1

# In the coefficient of the orders (n - l, l), monomial x has this tone.
def tone_number(d: Nat, x: Nat, n: Nat, l: Nat) -> Nat:
    return sum((2 * m + 1) * min(x, dict_count(d, m)) for m in range(dict_levels())) + note_levels(d, x) * n + l if d == tone_deep else x

# -- The proof never looks inside these. Span 3 lists the tones of each dictionary. --
tone_total = span_start(3, dict_total())

def tone_search(r: Nat, x: Nat, n: Nat) -> Nat:
    return x if n <= 1 else tone_search(r, x + n // 2 if tone_number(tone_deep, x + n // 2, 0, 0) <= r else x, (n + 1) // 2)

# One more than the rarest slot among the first i words of a row.
def tone_reach(d: Nat, row: Nat, i: Nat) -> Nat:
    return 0 if i == 0 else max(tone_reach(d, row, i - 1), 0 if row_word(row, i - 1) == 0 else note_slot(d // 2, word_slot(row_word(row, i - 1))) + 1)

# Its x, its levels, n and l, below the first two parts of its word.
@table(tone_total)
def tone_name(i: Nat) -> Nat:
    d = span_owner(3, i, 0, dict_total())
    r = i - span_start(3, d)
    x = tone_search(r, 0, dict_size(d)) if d == tone_deep else r
    levels = note_levels(d, x)
    n = (r - tone_number(d, x, 0, 0)) // levels
    l = (r - tone_number(d, x, 0, 0)) % levels
    def reach(level: Nat) -> Nat:
        row = graph_row(dict_graph(d, level), x)
        return 0 if n < l else tone_reach(d, row, row_length(row))
    return 0x40000000000000 * reach(n) + 0x400000000000 * min(reach(n + 1), 255) + 4096 * x + 256 * levels + 16 * n + l

@table(tone_total + 1)
def stave_start(i: Nat) -> Nat:
    return 0 if i == 0 else stave_start(i - 1) + tone_name(i - 1) // 0x40000000000000

def stave_search(j: Nat, i: Nat, n: Nat) -> Nat:
    return i if n <= 1 else stave_search(j, i + n // 2 if stave_start(i + n // 2) <= j else i, (n + 1) // 2)

# -- What the proof sees. --
def tone_owner(i: Nat) -> Nat:
    return tone_name(i) // 4096 % 0x400000

def tone_digit(i: Nat, place: Nat) -> Nat:
    return tone_name(i) // place % 16

@table(tone_total)
def tone_factorial(i: Nat) -> Nat:
    return dict_factorial(span_owner(3, i, 0, dict_total()), tone_owner(i))

# A tone has a stave, with a bar for each slot up to its rarest step. Few of those lead nowhere.
@table(dict_total() + 1)
def stave_first(d: Nat) -> Nat:
    return stave_start(span_start(3, d))

# From the top, its word has that length, one within which further staves can follow unless it is 255, its first bar, and its own number.
@table(tone_total)
def tone_kept(i: Nat) -> Nat:
    d = span_owner(3, i, 0, dict_total())
    return tone_name(i) // 0x400000000000 * 0x400000000000 + 0x400000 * (stave_start(i) - stave_first(d)) + (i - span_start(3, d))

def tone_word(d: Nat, x: Nat, n: Nat, l: Nat) -> Nat:
    return tone_kept(span_start(3, d) + tone_number(d, x, n, l)) if x < dict_count(d, n) else 0

# Each bar has a hop for each of its notes, which is the word of its target.
@table(2 * stave_first(dict_total()))
def hop_word(j: Nat) -> Nat:
    i = stave_search(j // 2, 0, tone_total)
    d = span_owner(3, i, 0, dict_total())
    return tone_word(d, note_step(d, tone_owner(i), j - 2 * stave_start(i)), tone_digit(i, 16), tone_digit(i, 1))

# If those start at H.
def tone_step(H: Nat, word: Nat, v: Nat) -> Nat:
    return hop_word(H + 2 * (word // 0x400000 % 0x1000000) + v) if v // 2 < word // 0x40000000000000 else 0

def tone_fits(d: Nat, x: Nat, n: Nat, l: Nat) -> Nat:
    r = tone_number(d, x, n, l)
    i = span_start(3, d) + r
    word = tone_kept(i)
    length = word // 0x40000000000000
    first = stave_first(d) + word // 0x400000 % 0x1000000
    def within(v: Nat) -> Nat:
        return 1 if dict_count(d, n) <= dict_step(d, x, v) or note_slot(d // 2, v // 2) < length else 0
    return 1 if (r < span_length(3, d) and tone_owner(i) == x and tone_digit(i, 256) == note_levels(d, x) and tone_digit(i, 16) == n and tone_digit(i, 1) == l
                 and word != 0 and word % 0x400000 == r and length <= note_slots(d // 2) and first + length <= stave_first(d + 1)
                 and all(hop_word(2 * first + v) == tone_word(d, note_step(d, x, v), n, l)
                         and (min(v // 2, 254) < word // 0x400000000000 % 256 or hop_word(2 * first + v) < 0x40000000000000) for v in range(2 * length))
                 and all(within(graph_variable(dict_steps(d), x, j)) == 1 for j in range(graph_width(dict_steps(d), x)))) else 0

assert all(tone_fits(d, x, n, l) == 1 for d in range(dict_total()) for n in range(tone_depth(d)) for x in range(dict_count(d, n)) for l in range(n + 1))


# ===== voices =====

# needs: tones tallies
# ---- Voices: the polynomials that we square ----
# Voices 0 to 2 are Y0, Y0 + Y1 and Y1 of the probe of order 4, and 3 to 5 are the same but stretched across z.
# Voice 2 f + 6 is the function in fourth moment f, and the next is its majorant.
voice_count = 2 * fourth_count() + 6

@table(voice_count)
def voice_dict(voice: Nat) -> Nat:
    return tone_deep if voice < 6 else union_dict(fourth_probe(voice // 2 - 3)) + voice % 2

assert (probe_exact() < union_count() and probe_guided(probe_exact()) == 0 and probe_stretched(probe_exact()) == 0
        and dict_count(tone_deep, flow_degree() + 1) == 0)

def voice_stretch(stretched: Nat) -> Real:
    return sqrt(5 / 3) ** stretched

# The share of He_k(z) in He_n(z times that stretch).
@table(2, flow_degree() + 1, flow_degree() + 1)
def voice_mix(stretched: Nat, n: Nat, k: Nat) -> Real:
    r = voice_stretch(stretched)
    return (real(1) if k == 0 else 0) if n == 0 else (0 if k == 0 else r * voice_mix(stretched, n - 1, k - 1)) + (
        (r ** 2 - 1) * (n - 1) * voice_mix(stretched, n - 2, k))

# These jets are slow to find.
@table(factor_count, dict_count(tone_deep, 3))
def voice_kept(s: Nat, x: Nat) -> Real:
    return union_jet(probe_exact(), s, x)

# The jets of the first voices' Taylor coefficients.
def voice_term(voice: Nat, k: Nat, l: Nat, x: Nat) -> Real:
    levels = note_levels(tone_deep, x)
    def factor(s: Nat) -> Real:
        return voice_kept(s, x) if x < dict_count(tone_deep, 3) else union_jet(probe_exact(), s, x)
    return voice_stretch(voice // 3) ** dict_degree(tone_deep, x) * sum(voice_mix(voice // 3, i, k) * voice_mix(voice // 3, j, l) * (
        (0 if voice % 3 == 2 else factor(2 * order_number(i, j))) + (0 if voice % 3 == 0 else factor(2 * order_number(i, j) + 1)))
        for i in range(levels) for j in range(levels - i))

def voice_centred(f: Nat, x: Nat) -> Real:
    return fourth_jet(f, x) - fourth_centre(f) if x == 0 else fourth_jet(f, x)

# Those of a majorant are the norms of the blocks, as tensors. This adds the squares at x times the block of pattern k.
def voice_block(f: Nat, d: Nat, x: Nat, k: Nat) -> Real:
    return (0 if dict_size(d) <= x else voice_centred(f, x) ** 2 if k <= dict_parent(d + 1, k)
            else sum(voice_block(f, d, dict_step(d, x, dict_last(d + 1, k) + c), dict_parent(d + 1, k)) for c in range(2)))

def voice_jet(voice: Nat, k: Nat, l: Nat, x: Nat) -> Real:
    return (voice_term(voice, k, l, x) if voice < 6 else 0 if k + l != 0 else voice_centred(voice // 2 - 3, x) if voice % 2 == 0
            else sqrt(voice_block(voice // 2 - 3, voice_dict(voice - 1), 0, x) + 1e-30))

# Span 4 has a wide number for each tone of each voice. Their unit halves at each level.
def voice_unit(voice: Nat) -> Real: ...

@table(span_start(4, voice_count))
def voice_wide(j: Nat) -> Nat:
    voice = span_owner(4, j, 0, voice_count)
    i = span_start(3, voice_dict(voice)) + (j - span_start(4, voice))
    n = tone_digit(i, 16)
    l = tone_digit(i, 1)
    return 0 if n < l else signed_near(2 ** n * voice_jet(voice, n - l, l, tone_owner(i)) / voice_unit(voice))

# Lookups are dear, so span 5 has those of both hops of a bar in one word. They get 26 bits each, and share a scale.
def bar_word(s: Nat, t: Nat) -> Nat:
    scale = max(s, t) // 0x7f80000000000 + 1
    return 0x10000000000000 * scale + 0x4000000 * signed_code(0x2000000, 0x2000000 * scale, t) + signed_code(0x2000000, 0x2000000 * scale, s)

@table(span_start(5, voice_count))
def voice_bar(j: Nat) -> Nat:
    voice = span_owner(5, j, 0, voice_count)
    hop = 2 * (stave_first(voice_dict(voice)) + (j - span_start(5, voice)))
    def wide(word: Nat) -> Nat:
        return 0 if word == 0 else voice_wide(span_start(4, voice) + word % 0x400000)
    return 0 if max(hop_word(hop), hop_word(hop + 1)) == 0 else bar_word(wide(hop_word(hop)), wide(hop_word(hop + 1)))

assert all(0 < voice_unit(voice) and note_slots(voice_dict(voice) // 2) != 0 and span_length(4, voice) == span_length(3, voice_dict(voice))
           and stave_first(voice_dict(voice)) + span_length(5, voice) == stave_first(voice_dict(voice) + 1)
           and all(voice_wide(span_start(4, voice) + r) < 0x7e00000000000000 for r in range(span_length(4, voice))) for voice in range(voice_count))


# ===== duets =====

# needs: voices
# ---- Duets: the diagrams of the square of a voice, as tallies ----
# A diagram is the product of two jets, over some factorials. With the base 0 we only count them.
def duet_ends(base: Nat, ratio: Nat, under: Nat, s: Nat, t: Nat) -> Nat:
    return 1 if base == 0 else tally_times(base, ratio, under, voice_wide(s), voice_wide(t))

# Two bars give that for both axes of a line. The base is then 2^45.
def bar_dot(under: Nat, a: Nat, b: Nat) -> Nat:
    scale = (a // 0x10000000000000) * (b // 0x10000000000000)
    s = a % 0x4000000
    t = b % 0x4000000
    u = a // 0x4000000 % 0x4000000
    v = b // 0x4000000 % 0x4000000
    size = 0x8000000000 * scale // under
    return 0x200000000000 * (size // 0x2000000 + 2) + (s * t + u * v + 0x10000000000000 - 0x2000000 * (s + t + u + v)) // 4096 * scale // under - size

# The sum of that over one or more lines between two tones with the words X and Y. The voice's bars start at B, and its hops at H. The lines' slots
# decrease from below `top`, after some copies of top - 1. The first is at least `low`, and the others are below `after`.
def duet_rough(B: Nat, H: Nat, low: Nat, after: Nat, top: Nat, copies: Nat, under: Nat, X: Nat, Y: Nat, room: Nat) -> Nat:
    n = min(min(X, Y) // 0x40000000000000, top) - low
    p = min(X, Y) // 0x400000 % 0x1000000 + low
    q = max(X, Y) // 0x400000 % 0x1000000 + low
    again = top - 1 - low
    inner = min(X // 0x400000000000 % 256, Y // 0x400000000000 % 256)
    # The bars give the last line,
    def last(i: Nat) -> Nat:
        a = voice_bar(B + p + i)
        b = 0 if a == 0 else voice_bar(B + q + i)
        return 0 if b == 0 else bar_dot(under * (copies + 1) if i == again else under, a, b)
    # and we hop only where another can follow.
    def line(v: Nat) -> Nat:
        X1 = hop_word(H + 2 * p + v)
        Y1 = 0 if X1 < 0x40000000000000 else hop_word(H + 2 * q + v)
        more = copies + 1 if v // 2 == again else 1
        return 0 if Y1 < 0x40000000000000 or room == 0 else duet_rough(
            B, H, 0, after, min(low + v // 2 + 1, after), more if low + v // 2 < after else 0, under * more, X1, Y1, room - 1)
    return sum(last(i) for i in range(n)) + (0 if inner == 0 else sum(line(v) for v in range(2 * (n if inner == 255 else min(n, inner - low)))))

# The same in any base, if we need so many lines from the floor on. The voice's wide numbers start at S.
def duet_lines(base: Nat, ratio: Nat, S: Nat, B: Nat, H: Nat, floor: Nat, after: Nat, need: Nat, top: Nat, copies: Nat, under: Nat, X: Nat, Y: Nat, room: Nat) -> Nat:
    low = 0 if need == 0 else floor
    high = min(top, after) if need == 0 else top
    def line(v: Nat) -> Nat:
        X1 = hop_word(H + 2 * (X // 0x400000 % 0x1000000) + v)
        Y1 = 0 if X1 == 0 else hop_word(H + 2 * (Y // 0x400000 % 0x1000000) + v)
        more = copies + 1 if v // 2 + 1 == top else 1
        return 0 if Y1 == 0 else (duet_ends(base, ratio, under * more, S + X1 % 0x400000, S + Y1 % 0x400000) if need < 2 else 0) + (
            0 if min(X1, Y1) < 0x40000000000000 or room == 0 else duet_lines(base, ratio, S, B, H, floor, after, need - 1, v // 2 + 1, more, under * more, X1, Y1, room - 1))
    return (duet_rough(B, H, low, after, high, copies if high == top else 0, under, X, Y, room) if base == 0x200000000000 and need < 2
            else sum(line(2 * low + v) for v in range(2 * (min(min(X, Y) // 0x40000000000000, high) - low))))

duet_room = dict_levels()

# What two monomials add. Their dictionary's tones start at T.
def duet_pair(base: Nat, ratio: Nat, S: Nat, B: Nat, H: Nat, floor: Nat, after: Nat, need: Nat, top: Nat, T: Nat, gain: Nat, X: Nat, Y: Nat) -> Nat:
    x = X % 0x400000
    y = Y % 0x400000
    under = (2 * gain if X == Y else gain) * (tone_factorial(T + x) * tone_factorial(T + y))
    return (duet_ends(base, ratio, under, S + x, S + y) if need == 0 else 0) + (
        0 if min(X, Y) < 0x40000000000000 else duet_lines(base, ratio, S, B, H, floor, after, need, top, 0, under, X, Y, duet_room))

# A motif is a decreasing list of slots. The first is t - 1, and w % t is the gap to the next. With a mask for their axes, they form a chord.
# We deal its m + 1 notes out to two monomials, while their words exceed a bound. So that each split occurs once, X may not take the last that Y took.
# Since Y never overtakes it, we get half of a symmetric sum.
def duet_splits(base: Nat, ratio: Nat, S: Nat, B: Nat, H: Nat, floor: Nat, after: Nat, need: Nat, top: Nat, T: Nat, gain: Nat, bound: Nat,
                t: Nat, w: Nat, axes: Nat, last: Nat, X: Nat, Y: Nat, m: Nat) -> Nat:
    v = 2 * (t - 1) + axes % 2
    P = 0 if v == last else tone_step(H, X, v)
    Q = 0 if X == Y else tone_step(H, Y, v)
    def rest(taken: Nat, X1: Nat, Y1: Nat) -> Nat:
        return (duet_pair(base, ratio, S, B, H, floor, after, need, top, T, gain, X1, Y1) if m == 0
                else duet_splits(base, ratio, S, B, H, floor, after, need, top, T, gain, bound, t - w % t, w // t, axes // 2, taken, X1, Y1, m - 1))
    return (0 if P <= bound else rest(last, P, Y)) + (0 if Q <= bound else rest(v, X, Q))

def duet_total(base: Nat, gain: Nat, voice: Nat, d: Nat, floor: Nat, after: Nat, need: Nat, top: Nat, t: Nat, w: Nat, n: Nat, axes: Nat) -> Nat:
    S = span_start(4, voice)
    B = span_start(5, voice)
    H = 2 * stave_first(d)
    T = span_start(3, d)
    X = tone_kept(T)
    return (duet_pair(base, tally_ratio(base), S, B, H, floor, after, need, top, T, gain, X, X) if n == 0
            else duet_splits(base, tally_ratio(base), S, B, H, floor, after, need, top, T, gain, 0 if need == 0 else 0x40000000000000 * (floor + 1) - 1,
                             t, w, axes, 2 * t + 2, X, X, n - 1))

# A diagram has the grade 1 if one of its lines is rarer than the whole chord. Otherwise it has 0, or r + 1 if r lines tie with the chord's rarest note.
def grade_floor(e: Nat, grade: Nat, t: Nat) -> Nat:
    return 0 if grade == 0 else rank_end(e, t) if grade == 1 else rank_start(e, t)

def grade_after(e: Nat, grade: Nat, t: Nat) -> Nat:
    return note_slots(e) if grade == 1 else rank_start(e, t)

def grade_need(grade: Nat) -> Nat:
    return 1 if grade == 1 else grade - 1

def grade_roof(e: Nat, grade: Nat, t: Nat) -> Nat:
    return grade_after(e, grade, t) if grade < 2 else rank_end(e, t)

# A diagram of four vertices splits into two duets in six ways. We choose one of its rarest lines at random, and put that in the first duet.
# This is the chance of a split, if the duets have the grades r and s, and so many of the chord's notes tie. If both are 1, we toss a coin.
@table(2 * duet_room, duet_room + 2, duet_room + 2)
def grade_chance(ties: Nat, r: Nat, s: Nat) -> Real:
    return (1 / 2 if s == 1 else 1) if r == 1 else 0 if r == 0 or s == 1 else (r - 1) / ((r - 1) + (s - 1) + ties)

# A coefficient of the square in level n is its tally times this.
def duet_unit(voice: Nat, gain: Nat, n: Nat) -> Real:
    return gain * voice_unit(voice) ** 2 / real(2) ** (61 + n)


# ===== motifs =====

# needs: duets masks
# ---- Motifs, and their blocks of chords ----
def motif_slot(t: Nat, w: Nat, m: Nat) -> Nat:
    return t - 1 if m == 0 else motif_slot(t - w % t, w // t, m - 1)

def motif_ties(t: Nat, w: Nat, n: Nat) -> Nat:
    return 0 if n < 2 else 2 * motif_ties(t - w % t, w // t, n - 1) + (1 if motif_slot(t, w, 1) == t - 1 else 0)

# How many of its slots are the rarest.
def motif_rarest(e: Nat, t: Nat, w: Nat, n: Nat) -> Nat:
    floor = rank_start(e, t)
    return sum(1 if floor <= motif_slot(t, w, m) else 0 for m in range(n))

# Whether some split has so many lines below `top` that are at least as rare.
def motif_shares(e: Nat, need: Nat, top: Nat, t: Nat, w: Nat, n: Nat) -> Nat:
    return duet_total(0, 1, 0, 2 * e + 1, rank_start(e, t), 0, need, top, t, w, n, 0)

# We need a motif only if there is one. That then holds for its first few slots too, so those motifs form a tree.
def motif_needed(e: Nat, t: Nat, w: Nat, n: Nat) -> Nat:
    return motif_shares(e, 1, note_slots(e), t, w, n)

# Its diagrams have only the first few grades. We look for their number from r + 1 on.
def motif_grades(e: Nat, t: Nat, w: Nat, n: Nat, r: Nat, room: Nat) -> Nat:
    return r + 1 if room == 0 or motif_shares(e, r, rank_end(e, t), t, w, n) == 0 else motif_grades(e, t, w, n, r + 1, room - 1)

# Its weight under a fold.
def motif_hash(e: Nat, fold: Nat, g: Nat, t: Nat, w: Nat, n: Nat) -> Nat:
    return 0 if n == 0 else fold_hash(fold, g, note_site(e, t - 1)) + motif_hash(e, fold, g, t - w % t, w // t, n - 1)

def motif_weight(e: Nat, fold: Nat, t: Nat, w: Nat, n: Nat) -> Real:
    order = fold_order(fold)
    @table(order)
    def hash(g: Nat) -> Nat:
        return motif_hash(e, fold, g, t, w, n)
    return order / sum(1 if hash(g) == hash(0) else 0 for g in range(order)) if sum(hash(g) - hash(0) for g in range(order)) == 0 else 0

# The axes of chord k in a block of so many. Those that start with axis 0 come first.
def chord_axes(ties: Nat, count: Nat, k: Nat, n: Nat) -> Nat:
    zeros = count // (mask_copies(0, ties, 0) + 2)
    return 0 if n == 0 else 2 * chord_axes(ties // 2, count - zeros, k, n - 1) if k < zeros else 2 * chord_axes(ties // 2, count - zeros, k - zeros, n - 1) + 1


# ===== chords =====

# needs: motifs
# ---- The chords of the probe of order 4, and their Taylor coefficients ----
chord_notes = tone_deep // 2

# We list their motifs.
def motif_count() -> Nat: ...
def motif_top(p: Nat) -> Nat: ...
def motif_word(p: Nat) -> Nat: ...
def motif_length(p: Nat) -> Nat: ...

# A motif's key is the sum of those of its slots. This is the order of the keys.
def note_key(s: Nat) -> Nat: ...
def motif_sorted(i: Nat) -> Nat: ...

def motif_key(t: Nat, w: Nat, n: Nat) -> Nat:
    return sum(note_key(motif_slot(t, w, m)) for m in range(n))

@table(motif_count())
def motif_keyed(p: Nat) -> Nat:
    return motif_key(motif_top(p), motif_word(p), motif_length(p))

@table(motif_count())
def motif_tied(p: Nat) -> Nat:
    return motif_ties(motif_top(p), motif_word(p), motif_length(p))

# The number of its first chord.
@table(motif_count() + 1)
def motif_start(p: Nat) -> Nat:
    return 0 if p == 0 else motif_start(p - 1) + mask_block(motif_tied(p - 1), motif_length(p - 1))

def motif_search(keyed: Nat, x: Nat, i: Nat, n: Nat) -> Nat:
    return i if n <= 1 else motif_search(keyed, x, i + n // 2 if (motif_start(i + n // 2) if keyed == 0 else motif_keyed(motif_sorted(i + n // 2))) <= x else i, (n + 1) // 2)

def motif_find(key: Nat) -> Nat:
    return motif_sorted(motif_search(1, key, 0, motif_count()))

def chord_motif(i: Nat) -> Nat:
    return motif_search(0, i, 0, motif_count())

# No motif is listed twice,
assert all(motif_find(motif_keyed(p)) == p and motif_top(p) <= note_slots(chord_notes) and (motif_top(p) == 0 if motif_length(p) == 0 else 0 < motif_top(p))
           and all(chord_motif(motif_start(p) + k) == p for k in range(mask_block(motif_tied(p), motif_length(p)))) for p in range(motif_count()))

# and none is missing.
def motif_missing(t: Nat, w: Nat, n: Nat) -> Real:
    p = motif_find(motif_key(t, w, n))
    return 0 if p < motif_count() and motif_top(p) == t and motif_word(p) == w and motif_length(p) == n else motif_weight(chord_notes, probe_fold(probe_exact()), t, w, n)

def motif_tree(t: Nat, w: Nat, place: Nat, last: Nat, n: Nat, room: Nat) -> Real:
    return 0 if room == 0 or motif_needed(chord_notes, t, w, n) == 0 else motif_missing(t, w, n) + sum(
        motif_tree(t, w + place * gap, place * last, last - gap, n + 1, room - 1) for gap in range(last))

assert all(motif_tree(t, 0, 1, t, min(t, 1), 2 * duet_room) == 0 for t in range(note_slots(chord_notes) + 1))

# The number of a chord, as a monomial.
def chord_term(t: Nat, w: Nat, axes: Nat, n: Nat) -> Nat:
    return 0 if n == 0 else note_step(tone_deep, chord_term(t - w % t, w // t, axes // 2, n - 1), 2 * (t - 1) + axes % 2)

# -- A chord's splits serve many coefficients, so we will list them. --
chord_hops = 2 * stave_first(tone_deep)
chord_tones = span_start(3, tone_deep)

# We deal as before, and count down from k. If that reaches a split, we get 2^44 more than its two tones, in base 2^22.
def chord_split(bound: Nat, t: Nat, w: Nat, axes: Nat, last: Nat, X: Nat, Y: Nat, k: Nat, n: Nat) -> Nat:
    v = 2 * (t - 1) + axes % 2
    P = 0 if n == 0 or v == last else tone_step(chord_hops, X, v)
    Q = 0 if n == 0 or X == Y else tone_step(chord_hops, Y, v)
    left = k if n == 0 or P <= bound else chord_split(bound, t - w % t, w // t, axes // 2, last, P, Y, k, n - 1)
    return ((k - 1 if k != 0 else 0x100000000000 + 0x400000 * max(X % 0x400000, Y % 0x400000) + min(X % 0x400000, Y % 0x400000)) if n == 0
            else left if Q <= bound or 0x100000000000 <= left else chord_split(bound, t - w % t, w // t, axes // 2, v, X, Q, left, n - 1))

# From the top: the sum of a split's levels, those of its first monomial, and its two tones.
def split_word(both: Nat) -> Nat:
    return both + 0x1100000000000 * tone_digit(chord_tones + both % 0x400000, 256) + 0x1000000000000 * tone_digit(chord_tones + both // 0x400000, 256)

def split_under(word: Nat) -> Nat:
    x = word % 0x400000
    y = word // 0x400000 % 0x400000
    return (2 if x == y else 1) * (tone_factorial(chord_tones + x) * tone_factorial(chord_tones + y))

# Its diagrams in the coefficient of the orders (k, l). We give the second monomial the orders (j - i, i).
def split_orders(base: Nat, ratio: Nat, S: Nat, B: Nat, low: Nat, after: Nat, need: Nat, top: Nat, k: Nat, l: Nat, word: Nat, under: Nat) -> Nat:
    n = k + l
    a = word // 0x100000000000 % 16
    c = word // 0x1000000000000 - a
    x = word % 0x400000 + a * n + l
    y = word // 0x400000 % 0x400000
    def lines(X: Nat, Y: Nat) -> Nat:
        return (0 if min(X, Y) // 0x40000000000000 <= low else duet_rough(B, chord_hops, low, after, top, 0, under, X, Y, duet_room) if base == 0x200000000000 and need < 2
                else duet_lines(base, ratio, S, B, chord_hops, low, after, need, top, 0, under, X, Y, duet_room))
    def ends(x1: Nat, y1: Nat) -> Nat:
        return duet_ends(base, ratio, under, S + x1, S + y1) if need == 0 else 0
    def tones(x1: Nat, y1: Nat, j: Nat) -> Nat:
        return ends(x1, y1) + (lines(tone_kept(chord_tones + x1), tone_kept(chord_tones + y1)) if j + 1 < c and n + 1 < a + j else 0)
    def order(u: Nat) -> Nat:
        j = u // c
        i = u % c
        return tones(x - (a * j + i), y + u, j) if i <= j and i <= l and j <= k + i else 0
    skipped = c * (n + need + 1 - a)
    return ends(x, y) if c == 1 else sum(order(skipped + u) for u in range(c * min(c - need, n + 1) - skipped))

chord_wides = span_length(4, 0)
chord_bars = span_length(5, 0)


# ===== columns =====

# needs: tallies
# ---- Columns: the same coefficient for many chords ----
# Given the tallies of the squares of Y0, Y0 + Y1 and Y1, this is the centre of Y0^(2 - a) Y1^a over their base, as a wide number.
# If a is 3, it is a multiple of their radii.
def column_entry(base: Nat, a: Nat, first: Nat, mixed: Nat, last: Nat) -> Nat:
    def low(tally: Nat) -> Nat:
        return tally_low(base, tally) * (0x2000000000000000 // base)
    return (2 * (tally_radius(base, first) + tally_radius(base, mixed) + tally_radius(base, last)) * (base // 16) if a == 3
            else signed_sub(low(mixed) + 0x1000000000000000, low(first) + low(last)) if a == 1 else signed_sub(2 * low(first if a == 0 else last), 0x2000000000000000))

# The root of a weight, rounded up.
def column_root(weight: Real) -> Nat:
    return 2 * whole_search(0x4000000000000000 * sqrt(weight) + 4 / 3, 0, 0x2000000000000000)

# Each of these words holds two entries, plus 2^30. This is their dot product, plus 2^61.
def column_dot(a: Nat, b: Nat) -> Nat:
    s = a % 0x100000000
    t = b % 0x100000000
    u = a // 0x100000000
    v = b // 0x100000000
    return s * t + u * v + 0x4000000000000000 - 0x40000000 * (s + t + u + v)


# ===== quartets =====

# needs: chords columns
# ---- Quartets: all the moments of the probe of order 4 ----
# The jets of the Taylor coefficients of Y0^i Y1^j, if i + j < 2.
def quartet_jet(stretched: Nat, i: Nat, j: Nat, k: Nat, l: Nat, x: Nat) -> Real:
    return (1 if k + l + x == 0 else 0) if i + j == 0 else voice_term(3 * stretched + 2 * j, k, l, x) if x < dict_count(tone_deep, k + l) else 0

# The diagram without lines is a product of means. We multiply two at a time.
@table(2, 2, 2, probe_size(4), probe_size(4))
def quartet_mean(stretched: Nat, i: Nat, j: Nat, k: Nat, l: Nat) -> Real:
    return quartet_jet(stretched, i, j, k, l, 0)

@table(2, 3, 3, probe_size(4), probe_size(4))
def quartet_means(stretched: Nat, i: Nat, j: Nat, k: Nat, l: Nat) -> Real:
    return sum(quartet_mean(stretched, min(i, 1), min(j, 1 - i), a, b) * quartet_mean(stretched, i - 1, j - (1 - i), k - a, l - b)
               for a in range(k + 1) for b in range(l + 1)) if i + j <= 2 else 0

def quartet_bare(stretched: Nat, i: Nat, j: Nat, k: Nat, l: Nat) -> Real:
    return sum(quartet_means(stretched, min(i, 2), min(j, 2 - i), a, b) * quartet_means(stretched, i - 2, j - (2 - i), k - a, l - b)
               for a in range(k + 1) for b in range(l + 1))

# -- Batches of motifs, which have equally many rarest slots. Their duets have only the first few grades, and each of those has only a few levels of orders. --
def batch_count() -> Nat: ...
def batch_start(b: Nat) -> Nat: ...
def batch_rarest(b: Nat) -> Nat: ...
def batch_grades(b: Nat) -> Nat: ...
def batch_levels(b: Nat, grade: Nat) -> Nat: ...

# The few that matter most need more digits.
def batch_precise(b: Nat) -> Nat: ...

def batch_holds(b: Nat, p: Nat) -> Nat:
    return 1 if (motif_rarest(chord_notes, motif_top(p), motif_word(p), motif_length(p)) == batch_rarest(b)
                 and motif_grades(chord_notes, motif_top(p), motif_word(p), motif_length(p), 1, duet_room) <= batch_grades(b)) else 0

# We number those orders. A task has the digits (stretched, grade, k, l) in base 32, and then the form of its tallies.
def batch_task(b: Nat, t: Nat) -> Nat: ...

def batch_order(k: Nat, l: Nat) -> Nat:
    return (k + l) * (k + l + 1) // 2 + l

def batch_number(b: Nat, stretched: Nat, grade: Nat, k: Nat, l: Nat) -> Nat:
    return 2 * (sum(batch_order(batch_levels(b, r), 0) for r in range(grade)) + batch_order(k, l)) + stretched

def batch_names(b: Nat, stretched: Nat, r: Nat, k: Nat, l: Nat) -> Nat:
    t = batch_number(b, stretched, r, k, l)
    word = batch_task(b, t)
    return 1 if t < batch_number(b, 0, batch_grades(b), 0, 0) and word % 32 == stretched and word // 32 % 32 == r and word // 1024 % 32 == k and word // 32768 % 32 == l else 0

assert 0 < batch_count() and batch_start(0) == 0 and batch_start(batch_count()) == motif_count() and all(
    voice_unit(voice) == voice_unit(3 * (voice // 3)) for voice in range(6))
assert all(batch_start(b) <= batch_start(b + 1) and all(batch_holds(b, batch_start(b) + p) == 1 for p in range(batch_start(b + 1) - batch_start(b))) and all(
    batch_names(b, stretched, r, k, l) == 1 for stretched in range(2) for r in range(batch_grades(b)) for k in range(batch_levels(b, r)) for l in range(batch_levels(b, r) - k))
    for b in range(batch_count()))

# A function can return only one number, so the data claim what each batch adds to each moment, and the batch returns their error.
def claim_start(b: Nat) -> Nat: ...
def claim_value(stretched: Nat, moment: Nat, place: Nat) -> Real: ...

def batch_claim(b: Nat, stretched: Nat, i: Nat, j: Nat, k: Nat, l: Nat) -> Real:
    place = claim_start(b) + batch_order(k, l)
    return claim_value(stretched, batch_order(i, j), place) if place < claim_start(b + 1) else 0

# The first batch must make up all the rest.
def batch_debt(b: Nat, stretched: Nat, i: Nat, j: Nat, k: Nat, l: Nat) -> Real:
    return batch_claim(b, stretched, i, j, k, l) + (0 if b != 0 else probe_moment(probe_full(stretched), i, j, k, l) - quartet_bare(stretched, i, j, k, l)
                                                    - sum(batch_claim(c, stretched, i, j, k, l) for c in range(batch_count())))

# If the fold has a reflection, then half of the coefficients vanish.
@table(probe_size(4) + 4)
def quartet_sign(flips: Nat) -> Real:
    return sum(mirror_sign(probe_exact(), g) ** flips for g in range(fold_order(probe_fold(probe_exact()))))

@table(batch_count())
def batch_error(b: Nat) -> Real:
    first = motif_start(batch_start(b))
    count = motif_start(batch_start(b + 1)) - first
    grades = batch_grades(b)
    precise = batch_precise(b)
    tasks = batch_number(b, 0, grades, 0, 0)
    # Of chord m.
    @table(count)
    def motif(m: Nat) -> Nat:
        return chord_motif(first + m)
    @table(count)
    def axes(m: Nat) -> Nat:
        p = motif(m)
        return chord_axes(motif_tied(p), motif_start(p + 1) - motif_start(p), first + m - motif_start(p), motif_length(p))
    @table(count)
    def weight(m: Nat) -> Real:
        p = motif(m)
        return motif_weight(chord_notes, probe_fold(probe_exact()), motif_top(p), motif_word(p), motif_length(p)) * mask_factorial(motif_tied(p), axes(m))
    @table(count)
    def floor(m: Nat) -> Nat:
        return rank_start(chord_notes, motif_top(motif(m)))
    # List 2 m has its splits, and the next has only those that can have a grade.
    def search(h: Nat, k: Nat) -> Nat:
        p = motif(h // 2)
        return chord_split(h % 2 * 0x40000000000000 * (floor(h // 2) + 1) - 1, motif_top(p), motif_word(p), axes(h // 2), 2 * motif_top(p) + 2,
                           tone_kept(chord_tones), tone_kept(chord_tones), k, motif_length(p))
    @table(2 * count)
    def splits(h: Nat) -> Nat:
        return 0x10000 - search(h, 0x10000)
    width = 2 ** sum(min(1, sum(splits(2 * m) - 2 ** j for m in range(count))) for j in range(16))
    @table(2 * count * width)
    def split(i: Nat) -> Nat:
        return split_word(search(i // width, i % width) % 0x100000000000) if i % width < splits(i // width) else 0
    @table(2 * count * width)
    def factorials(i: Nat) -> Nat:
        return split_under(split(i)) if i % width < splits(i // width) else 0
    # The tally of one coefficient.
    def duet(m: Nat, base: Nat, ratio: Nat, gain: Nat, voice: Nat, r: Nat, k: Nat, l: Nat) -> Nat:
        S = voice * chord_wides
        B = voice * chord_bars
        t = 0 if r == 0 else motif_top(motif(m))
        low = 0 if r == 0 else grade_floor(chord_notes, r, t)
        after = note_slots(chord_notes) if r == 1 else floor(m)
        top = after if r < 2 else rank_end(chord_notes, t)
        need = grade_need(r)
        least = 0x1000000000000 * (k + l + 2 * need + 2)
        def some(i: Nat) -> Nat:
            word = split(i)
            return 0 if word < least else split_orders(base, ratio, S, B, low, after, need, top, k, l, word, gain * factorials(i))
        h = 2 * m + min(r, 1)
        return sum(some(h * width + i) for i in range(splits(h)))
    # Of task t.
    @table(tasks)
    def base(t: Nat) -> Nat:
        return tally_base(batch_task(b, t) // 0x100000)
    @table(tasks)
    def gain(t: Nat) -> Nat:
        return tally_gain(batch_task(b, t) // 0x100000) * (1 if precise == 0 else 4096)
    @table(2, grades, probe_size(2), probe_size(2))
    def task(stretched: Nat, r: Nat, k: Nat, l: Nat) -> Nat:
        return batch_number(b, stretched, r, k, l)
    @table(count, tasks, 3)
    def tally(m: Nat, t: Nat, a: Nat) -> Nat:
        word = batch_task(b, t)
        own = base(t)
        def run(ratio: Nat, under: Nat) -> Nat:
            return duet(m, own, ratio, under, 3 * (word % 32) + a, word // 32 % 32, word // 1024 % 32, word // 32768 % 32)
        plain = run(tally_ratio(own), gain(t))
        return plain if precise == 0 else tally_refined(own, plain, run(own, gain(t) // 4096))
    # We multiply by the roots of the weights, and get columns of wide numbers. Those of task t start at 4 t.
    # With a round factor here, a root could lie exactly on the edge of its rounding, which the checker can't decide.
    heaviest = 1.999 * sqrt(sqrt(sum(weight(m) ** 4 for m in range(count))))
    @table(count)
    def root(m: Nat) -> Nat:
        return column_root(weight(m) / heaviest)
    @table(4 * tasks * count)
    def column(i: Nat) -> Nat:
        m = i % count
        t = i // count // 4
        return signed_times(root(m), column_entry(base(t), i // count % 4, tally(m, t, 0), tally(m, t, 1), tally(m, t, 2)))
    @table(4 * tasks)
    def norm(i: Nat) -> Real:
        return sqrt(sum((column(i * count + m) // 0x800000000 + 1) ** 2 for m in range(count))) / 0x10000000
    # Now that we know their sizes, we can put two of their entries in a word.
    @table(4 * tasks)
    def scale(i: Nat) -> Nat:
        return whole_search(0x100000000 * norm(i) + 4 / 3, 0, 0x1000000000)
    half = (count + 1) // 2
    @table(4 * tasks * half)
    def short(h: Nat) -> Nat:
        i = h // half
        def code(m: Nat) -> Nat:
            return signed_code(0x40000000, scale(i), column(i * count + m) if m < count else 0)
        return 0 if i % 4 == 3 else code(2 * (h % half)) + 0x100000000 * code(2 * (h % half) + 1)
    def dot(p: Nat, q: Nat) -> Real:
        i = p * half
        j = q * half
        return (half * (real(sum(column_dot(short(i + h), short(j + h)) // half for h in range(half))) - 0x2000000000000000) if precise == 0
                else sum(signed_value(column(p * count + m)) * signed_value(column(q * count + m)) for m in range(count)) / scale(p) / scale(q))
    # In terms of their last bits: the columns' units, their errors and their sizes.
    @table(4 * tasks)
    def unit(i: Nat) -> Real:
        word = batch_task(b, i // 4)
        return sqrt(heaviest) * base(i // 4) * duet_unit(3 * (word % 32), gain(i // 4), word // 1024 % 32 + word // 32768 % 32) * scale(i) / 0x4000000000000000
    @table(4 * tasks)
    def doubt(i: Nat) -> Real:
        return (0x4000000000000000 * (0x200000000 / base(i // 4)) ** 2 * norm(4 * (i // 4) + 3) + 6 * sqrt(count)) / scale(i) + (sqrt(count) / 2 if precise == 0 else 0)
    # If a duet has fewer than two factors, then it has no lines.
    @table(count)
    def own(m: Nat) -> Nat:
        return chord_term(motif_top(motif(m)), motif_word(motif(m)), axes(m), motif_length(motif(m)))
    @table(probe_size(8))
    def owned(n: Nat) -> Nat:
        size = dict_count(tone_deep, n)
        return 0 if size == 0 else sum(size - own(m) for m in range(count))
    side = sum(min(owned(n), 1) for n in range(dict_levels()))
    @table(2, 2, 2, side, side, count)
    def single(stretched: Nat, i: Nat, j: Nat, k: Nat, l: Nat, m: Nat) -> Real:
        return sqrt(weight(m)) * quartet_jet(stretched, i, j, k, l, own(m)) / dict_factorial(tone_deep, own(m)) if i + j < 2 and own(m) < dict_count(tone_deep, k + l) else 0
    @table(2, 2, 2, side, side)
    def single_norm(stretched: Nat, i: Nat, j: Nat, k: Nat, l: Nat) -> Real:
        return sqrt(sum(single(stretched, i, j, k, l, m) ** 2 for m in range(count)))
    # The products of a first duet with a second Y0^i Y1^j, or else their error.
    def both(error: Nat, stretched: Nat, r: Nat, p: Nat, i: Nat, j: Nat, k: Nat, l: Nat) -> Real:
        def graded(s: Nat, q: Nat) -> Real:
            return grade_chance(batch_rarest(b), r, s) * unit(q) * (
                dot(p, q) if error == 0 else 0x40000000 * (doubt(p) + doubt(q)) + doubt(p) * doubt(q) + half * half)
        return unit(p) * (sum(graded(s, 4 * task(stretched, s, k, l) + j) if k + l < batch_levels(b, s) and (r == 1 or s != 1) else 0 for s in range(grades)) if i + j == 2
                          else 0 if owned(k + l) == 0 or i + j == 0 and k + l != 0 else grade_chance(batch_rarest(b), r, 0) * (
                              doubt(p) * single_norm(stretched, i, j, k, l) if error == 1 else sum(
                                  signed_value(column(p * count + m)) * single(stretched, i, j, k, l, m) for m in range(count)) / scale(p)))
    # No duet has so many levels.
    deepest = max(side, sum(min(1, sum(batch_levels(b, r) - n for r in range(grades))) for n in range(probe_size(2))))
    def moment(error: Nat, stretched: Nat, i: Nat, j: Nat, k: Nat, l: Nat) -> Real:
        return 0 if 2 * deepest < k + l + 2 or quartet_sign(j + l) == 0 else quartet_sign(j + l) / fold_order(probe_fold(probe_exact())) * sum(
            0 if i < 2 - a or j < a else choose(i, 2 - a) * choose(j, a) * sum(
                0 if deepest + k1 + l1 <= k + l else both(error, stretched, r + 1, 4 * task(stretched, r + 1, k1, l1) + a, i - (2 - a), j - a, k - k1, l - l1)
                for r in range(grades - 1) for k1 in range(min(k + 1, batch_levels(b, r + 1))) for l1 in range(min(l + 1, batch_levels(b, r + 1) - k1))) for a in range(3))
    def miss(stretched: Nat, i: Nat, j: Nat, k: Nat, l: Nat) -> Real:
        return abs(moment(0, stretched, i, j, k, l) - batch_debt(b, stretched, i, j, k, l)) + abs(moment(1, stretched, i, j, k, l))
    def relative(stretched: Nat, i: Nat, j: Nat) -> Real:
        return sum(factorial(k) * factorial(l) * miss(stretched, i, j, k, l) ** 2
                   for k in range(probe_size(i + j)) for l in range(probe_size(i + j))) / probe_error(probe_full(stretched), i + j) ** 2
    return sqrt(sum(relative(stretched, i, j) for stretched in range(2) for i in range(5) for j in range(5 - i))) if (
        0 < heaviest and all(weight(m) < 0.9 * heaviest for m in range(count)) and all(0x100000000 * norm(i) < scale(i) for i in range(4 * tasks))
        and all(0 < splits(h) and splits(h) <= width for h in range(2 * count)) and owned(deepest) == 0
        and all(batch_levels(b, r) <= deepest and sum(duet(m, 0, 0, 1, 0, r, batch_levels(b, r), 0) for m in range(count)) == 0 for r in range(grades))) else 2

assert all(0 < probe_error(probe_full(stretched), n) for stretched in range(2) for n in range(5)) and show(sum(batch_error(b) for b in range(batch_count()))) <= 1


# ===== fields =====

# needs: unions tallies
# ---- Fields: the polynomials that we multiply, in wide numbers ----
# Field 0 is the gradient of the leads, and 2 is the push. They have a polynomial for each variable, and each is followed by a majorant.
# Then come the probes' factors, which are just one polynomial each.
field_count = 4 + probe_exact() * factor_count

# Those have the monomials of one level of a dictionary.
@table(field_count)
def field_dict(f: Nat) -> Nat:
    return f + 2 if f < 4 else union_dict((f - 4) // factor_count)

def field_level(f: Nat) -> Nat:
    return 1 - f // 2 if f < 4 else order_level((f - 4) % factor_count // 2)

@table(field_count)
def field_lines(f: Nat) -> Nat:
    return dict_graph(field_dict(f), field_level(f))

@table(field_count)
def field_chain(f: Nat) -> Nat:
    return dict_chain(field_dict(f))

# This graph takes a monomial and a variable, its head, to the number of a term.
@table(4)
def field_heads(f: Nat) -> Nat:
    return dict_steps(f + 2) if f < 2 else push_graph(f - 2)

def field_fine(f: Nat, term: Nat) -> Real:
    return 0 if term == 0 else lead_jet(term) if f == 0 else push_jet(term)

# The jets of a majorant are the norms of the blocks, as tensors. This adds the squares at j times the block of pattern k.
def field_block(f: Nat, v: Nat, j: Nat, k: Nat) -> Real:
    return sum(field_fine(f, graph_step(field_heads(f), j, v + c)) ** 2 if k <= dict_parent(f + 3, k)
               else field_block(f, v, dict_step(f + 2, j, dict_last(f + 3, k) + c), dict_parent(f + 3, k)) for c in range(2))

def field_jet(f: Nat, term: Nat) -> Real:
    return (union_jet((f - 4) // factor_count, (f - 4) % factor_count, term) if 4 <= f
            else field_fine(f, term) if f % 2 == 0 else sqrt(field_block(f - 1, dict_last(f + 2, term), 0, dict_parent(f + 2, term)) + 1e-30))

# Span 0 has a wide number for each term.
def field_unit(f: Nat) -> Real: ...

@table(span_start(0, field_count))
def field_wide(i: Nat) -> Nat:
    f = span_owner(0, i, 0, field_count)
    return signed_near(field_jet(f, i - span_start(0, f)) / field_unit(f))

@table(field_count)
def field_start(f: Nat) -> Nat:
    return span_start(0, f)

assert all(0 < field_unit(f) and dict_count(field_dict(f), field_level(f)) <= span_length(0, f)
           and all(field_wide(field_start(f) + term) < 0x7e00000000000000 for term in range(span_length(0, f))) for f in range(field_count))

assert all(field_unit(f) == field_unit(2 * (f // 2)) and 0 < graph_size(field_heads(f)) and all(
    graph_step(field_heads(f), x, graph_variable(field_heads(f), x, i)) < span_length(0, f)
    for x in range(graph_size(field_heads(f))) for i in range(graph_width(field_heads(f), x))) for f in range(4))

# We multiply them in tallies with the base 2^41. This is the dot product of two rows of terms, which start at F and G and are placed at a and b.
def row_dot(ratio: Nat, under: Nat, F: Nat, G: Nat, short: Nat, long: Nat, a: Nat, b: Nat) -> Nat:
    def times(s: Nat, t: Nat) -> Nat:
        return 0 if s == 0 or t == 0 else tally_times(0x20000000000, ratio, under, field_wide(F + s), field_wide(G + t))
    def term(own: Nat) -> Nat:
        other = 0 if own == 0 else row_find(long, word_slot(own) + a - b)
        return 0 if other == 0 else times(word_entry(own, 0), word_entry(other, 0)) + times(word_entry(own, 1), word_entry(other, 1))
    return sum(term(row_word(short, i)) for i in range(row_length(short)))


# ===== lanes =====

# needs: fields
# ---- Lanes: two rough dot products for little more than the price of one ----
# Fields 0 and 2 have a copy of the words of their heads. Above the slot, it has the root of a scale, and a code of 20 bits for each term.
def lane_coded(f: Nat, word: Nat, root: Nat) -> Nat:
    def code(c: Nat) -> Nat:
        return signed_code(0x80000, 0x8000000 * (root * root), field_wide(field_start(f) + word_entry(word, c)))
    return 0 if word == 0 else word_slot(word) + 0x10000 * root + 0x1000000 * code(0) + 0x100000000000 * code(1)

# -- The proof never looks inside these. A block's scale comes from its majorant. --
@table(0x10000)
def lane_root(scale: Nat) -> Nat:
    return sum(1 if j * j <= scale else 0 for j in range(255))

def lane_end(f: Nat) -> Nat:
    return row_start(graph_row(field_heads(f), graph_size(field_heads(f)) - 1)) + 1

@table(lane_end(2))
def lane_word(i: Nat) -> Nat:
    f = 0 if i < lane_end(0) else 2
    row = graph_row(field_heads(f), 0)
    def norm(term: Nat) -> Nat:
        return field_wide(field_start(f + 1) + graph_step(field_heads(f + 1), dict_pattern(f + 2, dict_parent(f + 2, term)), 2 * (dict_last(f + 2, term) // 2)))
    return 0 if i + row_length(row) <= row_start(row) else lane_coded(f, step_word(i), lane_root(norm(word_entry(step_word(i), 0)) // 0x7f0000000000))

# -- What the proof sees. --
# A block is a tensor, whose components have a bit for each slot, from the highest. For pattern k, tensor_number lists their monomials from here on.
def tensor_place(f: Nat, k: Nat) -> Nat:
    return tensor_start(field_heads(f + 1) // 0x100000000 + k)

# Their rows.
@table(tensor_start(tensor_stems()))
def tensor_row(i: Nat) -> Nat:
    return graph_row(field_heads(0 if i < tensor_place(2, 0) else 2), tensor_number(i))

def tensor_fits(f: Nat, k: Nat, axes: Nat) -> Nat:
    i = tensor_place(f, k) + axes
    x = tensor_number(i)
    return 1 if x < graph_size(field_heads(f)) and i < 0x100000000 and tensor_row(i) == graph_row(field_heads(f), x) and x == (
        0 if k == 0 else dict_step(f + 2, tensor_number(tensor_place(f, dict_parent(f + 3, k)) + axes // 2), dict_last(f + 3, k) + axes % 2)) else 0

# The rows of a block differ only in their codes.
def lane_fits(f: Nat, word: Nat, coded: Nat, model: Nat) -> Nat:
    root = model // 0x10000 % 256
    return 1 if coded == lane_coded(f, word, root) and coded % 0x1000000 == model % 0x1000000 and (word == 0 or all(
        word_entry(word, c) != 0 and field_wide(field_start(f) + word_entry(word, c)) < 0x7f8000000000 * (root * root) for c in range(2))) else 0

def tensor_holds(f: Nat, x: Nat) -> Nat:
    k = dict_pattern(f + 2, x)
    row = graph_row(field_heads(f), x)
    model = tensor_row(tensor_place(f, k))
    return 1 if k < graph_size(field_heads(f + 1)) and row // 0x40000000 == model // 0x40000000 and all(
        lane_fits(f, row_word(row, i), lane_word(row_start(row) - i), lane_word(row_start(model) - i)) == 1 for i in range(row_length(row))) else 0

assert all(f == 1 or all(tensor_holds(f, x) == 1 for x in range(graph_size(field_heads(f)))) and all(
    tensor_fits(f, k, axes) == 1 for k in range(graph_size(field_heads(f + 1))) for axes in range(2 ** dict_degree(f + 3, k))) for f in range(3))

def lane_scale(x: Nat, y: Nat) -> Nat:
    root = (x // 0x10000 % 256) * (y // 0x10000 % 256)
    return root * root

# The dot products of word y with x and with its sibling z. Each takes half of the result, its lane. That is a bias of 2^23 times the scale,
# plus 2^54 times the product, over `under`.
def lane_times(under: Nat, x: Nat, z: Nat, y: Nat) -> Nat:
    scale = lane_scale(x, y)
    x0 = x // 0x1000000 % 0x100000
    z0 = z // 0x1000000 % 0x100000
    y0 = y // 0x1000000 % 0x100000
    x1 = x // 0x100000000000
    z1 = z // 0x100000000000
    y1 = y // 0x100000000000
    rest = 0x200000 - y0 - y1
    return (((x0 * y0 + x1 * y1) // 0x10000 + 8 * rest - 8 * (x0 + x1)) * scale // under
            + 0x100000000 * (((z0 * y0 + z1 * y1) // 0x10000 + 8 * rest - 8 * (z0 + z1)) * scale // under))

# Here the sibling is word k. With no lanes we just round the bias up, and if under = 0 that gives 1.
def lane_term(lanes: Nat, under: Nat, x: Nat, k: Nat, y: Nat) -> Nat:
    return 0 if x == 0 or y == 0 else 0x800000 * lane_scale(x, y) // under + 1 if lanes == 0 else lane_times(under, x, lane_word(k), y)

# The sum of that over the common slots of two rows, which are placed at a and b. One search also serves the first one's sibling.
def lane_dot(lanes: Nat, left: Nat, sibling: Nat, right: Nat, a: Nat, b: Nat, under: Nat) -> Nat:
    short = min(left, right)
    long = max(left, right)
    first = short % 0x40000000
    start = long % 0x40000000
    other = sibling % 0x40000000
    key = long // 0x40000000 % 1024
    length = long // 0x8000000000000
    shift = 0x10000 + a - b if left < right else 0x10000 + b - a
    def term(i: Nat, own: Nat) -> Nat:
        s = shift - (0x10000 - own % 0x10000)
        j = s % key % length
        word = lane_word(start - j)
        return 0 if word % 0x10000 != s else lane_term(lanes, under, own, other - i, word) if left < right else lane_term(lanes, under, word, other - j, own)
    return sum(term(i, lane_word(first - i)) for i in range(short // 0x8000000000000))


# ===== products =====

# needs: lanes
# ---- The Hermite coefficients of a product ----
# The dot product of two of the first fields, at the monomials x and y. The mode is the ratio of its tally, unless it is a number of lanes.
# Then x has the sibling z.
def product_dot(mode: Nat, f: Nat, g: Nat, a: Nat, b: Nat, x: Nat, z: Nat, y: Nat, under: Nat) -> Nat:
    heads = field_heads(f)
    left = graph_row(heads, x)
    right = graph_row(field_heads(g), y)
    return (lane_dot(mode, left, graph_row(heads, z), right, a, b, under) if mode < 3
            else row_dot(mode, under, field_start(f), field_start(g), left, right, a, b) if left < right
            else row_dot(mode, under, field_start(g), field_start(f), right, left, b, a))

# The others have no heads. To save lookups, we then give 4 more than the starts of their terms.
def product_name(f: Nat) -> Nat:
    return f if f < 4 else field_start(f) + 4

def product_ends(mode: Nat, F: Nat, G: Nat, a: Nat, b: Nat, x: Nat, z: Nat, y: Nat, under: Nat) -> Nat:
    return product_dot(mode, F, G, a, b, x, z, y, under) if F < 4 else tally_times(0x20000000000, mode, under, field_wide(F - 4 + x), field_wide(G - 4 + y))

# The sum of that over one or more lines between them, along the graphs A and B. The lines come in decreasing order, with some copies of the last.
def product_lines(mode: Nat, F: Nat, G: Nat, A: Nat, B: Nat, a: Nat, b: Nat, x: Nat, z: Nat, y: Nat, last: Nat, copies: Nat, under: Nat, room: Nat) -> Nat:
    left = graph_row(A, x)
    right = graph_row(B, y)
    short = min(left, right)
    long = max(left, right)
    c = a if left < right else b
    d = b if left < right else a
    def line(v: Nat, x1: Nat, z1: Nat, y1: Nat) -> Nat:
        more = copies + 1 if v == last else 1
        return 0 if last < v or x1 == 0 or y1 == 0 else product_ends(mode, F, G, a, b, x1, z1, y1, under * more) + (
            0 if graph_size(A) <= x1 or graph_size(B) <= y1 or room == 0 else product_lines(mode, F, G, A, B, a, b, x1, z1, y1, v, more, under * more, room - 1))
    def both(s: Nat, p: Nat, q: Nat) -> Nat:
        r = p if z == x else row_find(graph_row(A, z), s - a)
        return line(2 * s, word_entry(p, 0), word_entry(r, 0), word_entry(q, 0)) + line(2 * s + 1, word_entry(p, 1), word_entry(r, 1), word_entry(q, 1))
    def term(own: Nat) -> Nat:
        s = word_slot(own) + c
        other = 0 if own == 0 or last // 2 < s else row_find(long, s - d)
        return 0 if other == 0 else both(s, own if left < right else other, other if left < right else own)
    return sum(term(row_word(short, i)) for i in range(row_length(short)))

# Or over any number.
def product_diagrams(mode: Nat, F: Nat, G: Nat, A: Nat, B: Nat, a: Nat, b: Nat, x: Nat, z: Nat, y: Nat, under: Nat) -> Nat:
    return product_ends(mode, F, G, a, b, x, z, y, under) + (
        0 if graph_size(A) <= x or graph_size(B) <= y else product_lines(mode, F, G, A, B, a, b, x, z, y, 2 * (0x40000 + a), 0, under, 16))

# What two placed monomials contribute to the coefficient of their Hermite product, in a tally that may be 4096 times as fine.
# For a square we give the highest variable to x, and count the pair twice unless y has it too.
def product_pair(fine: Nat, f: Nat, g: Nat, A: Nat, B: Nat, a: Nat, b: Nat, x: Nat, y: Nat) -> Nat:
    left = chain_node(field_chain(f) + x)
    right = chain_node(field_chain(g) + y)
    under = (1 if f == g and node_last(right) < node_last(left) else 2) * (node_factorial(left) * node_factorial(right))
    return 0 if f < 4 and (x == 0 or y == 0) else product_diagrams(0x20000 * fine, product_name(f), product_name(g), A, B, a, b, x, x, y, 0x200000 // fine * under)

def product_unit(f: Nat, g: Nat) -> Real:
    return field_unit(f) * field_unit(g) / 0x10000000000

# The first fields are summed over all their places, so a factor's highest variable v fixes its place. That variable will be the origin's xi
# if it is a xi, and else in slot 1. The others stay at the origin.
def product_place(f: Nat, v: Nat) -> Nat:
    return v // 2 - (slot_mark if slot_mark <= v // 2 else 1) if f < 4 else site_origin

# A monomial of the product is given by two cursors p >= q, and by bits to add to their variables. We deal those out to the monomials x and y.
# So that each split occurs once, x may not take the last that y took.
def product_splits(fine: Nat, f: Nat, g: Nat, A: Nat, B: Nat, p: Nat, q: Nat, axes: Nat, last: Nat, a: Nat, b: Nat, x: Nat, y: Nat) -> Nat:
    v = p // 0x100000000 + axes % 2
    s = v // 2
    axis = v % 2
    r = p - 1 - cursor_drop(p)
    def rest(taken: Nat, c: Nat, d: Nat, i: Nat, j: Nat) -> Nat:
        return (product_splits(fine, f, g, A, B, q, r, axes // 2, taken, c, d, i, j) if r < q else product_pair(fine, f, g, A, B, c, d, i, j) if r == 0
                else product_splits(fine, f, g, A, B, r, q, axes // 2, taken, c, d, i, j))
    a1 = product_place(f, v) if x == 0 else a
    b1 = product_place(f, v) if y == 0 else b
    x1 = 0 if v == last else word_entry(row_find(graph_row(A, x), s - a1), axis)
    y1 = 0 if x == 0 and f == g else word_entry(row_find(graph_row(B, y), s - b1), axis)
    return (0 if x1 == 0 else rest(last, a1, b, x1, y)) + (0 if y1 == 0 else rest(v, a, b1, x, y1))

def product_tally(fine: Nat, f: Nat, g: Nat, p: Nat, q: Nat, axes: Nat) -> Nat:
    a = product_place(f, 0)
    return product_pair(fine, f, g, field_lines(f), field_lines(g), a, a, 0, 0) if p + q == 0 else product_splits(
        fine, f, g, field_lines(f), field_lines(g), max(p, q), min(p, q), axes, p + q + 2, a, a, 0, 0)


# ===== thirds =====

# needs: products
# ---- The third moments of the first probes ----
def factor_field(p: Nat, s: Nat) -> Nat:
    return 4 + (p * factor_count + s)

# The jets of factor s vanish from this monomial on.
def factor_size(p: Nat, s: Nat) -> Nat:
    return dict_count(union_dict(p), order_level(s // 2))

# A monomial's weight under the probe's fold is its order over this, or else zero. But a guide need not be symmetric.
def third_ties(p: Nat, x: Nat) -> Nat:
    order = fold_order(probe_fold(p))
    own = dict_hash(probe_fold(p), 0, union_dict(p), x)
    def image(g: Nat) -> Nat:
        return dict_hash(probe_fold(p), g, union_dict(p), x)
    return order if probe_guided(p) != 0 else sum(1 if image(g) == own else 0 for g in range(order)) if sum(image(g) - own for g in range(order)) == 0 else 0

@table(span_start(1, probe_exact()))
def third_tied(i: Nat) -> Nat:
    p = span_owner(1, i, 0, probe_exact())
    return third_ties(p, i - span_start(1, p))

# Of the product of two factors we store only the coefficients that a higher factor can meet. The slowest come first.
def third_list(p: Nat, t: Nat, u: Nat) -> Nat:
    return (t * factor_count + u) * probe_exact() + p

assert all(dict_size(union_dict(p)) <= span_length(1, p) and factor_size(p, t) <= factor_size(p, u)
           and (probe_known(p, t % 2 + u % 2) != 3 or factor_size(p, t) <= span_length(2, third_list(p, t, u)))
           for p in range(probe_exact()) for t in range(factor_count) for u in range(t + 1))

@table(span_start(2, third_list(0, factor_count, 0)))
def third_product(i: Nat) -> Nat:
    j = span_owner(2, i, 0, third_list(0, factor_count, 0))
    p = j % probe_exact()
    pair = j // probe_exact()
    k = i - span_start(2, j)
    return 0 if third_tied(span_start(1, p) + k) == 0 else product_tally(
        1, factor_field(p, pair // factor_count), factor_field(p, pair % factor_count), dict_cursor(union_dict(p), site_origin, k), 0, 0)

# A reflection reverses a factor this many times. So if the fold has one, half of the means vanish.
def factor_flips(s: Nat) -> Nat:
    return order_part(s // 2, 1) + s % 2

@table(probe_exact(), 3 * flow_degree() + 7)
def third_sign(p: Nat, flips: Nat) -> Real:
    return sum(1 if probe_guided(p) != 0 else mirror_sign(p, g) ** flips for g in range(fold_order(probe_fold(p))))

# The mean of a product of three factors, or else a bound on its error.
def third_sorted(p: Nat, error: Nat, s: Nat, t: Nat, u: Nat) -> Real:
    sign = third_sign(p, factor_flips(s) + factor_flips(t) + factor_flips(u))
    def value(wide: Nat, tally: Nat) -> Real:
        return (signed_value(wide) * signed_value(tally_centre(0x20000000000, tally)) if error == 0
                else real(wide // 2 + 1) * tally_radius(0x20000000000, tally) + 0x10000000000)
    def term(k: Nat) -> Real:
        ties = third_tied(span_start(1, p) + k)
        return 0 if ties == 0 else value(field_wide(field_start(factor_field(p, s)) + k), third_product(span_start(2, third_list(p, t, u)) + k)) / ties
    return 0 if sign == 0 else (sign if error == 0 else abs(sign)) * (
        field_unit(factor_field(p, s)) / 0x4000000000000000 * product_unit(factor_field(p, t), factor_field(p, u))) * sum(term(k) for k in range(factor_size(p, s)))

def third_error(p: Nat, j: Nat) -> Real:
    @table(2, factor_count, factor_count, factor_count)
    def sorted(error: Nat, s: Nat, t: Nat, u: Nat) -> Real:
        return third_sorted(p, error, s, t, u) if u <= t and t <= s and s % 2 + t % 2 + u % 2 == j else 0
    def triple(error: Nat, s: Nat, t: Nat, u: Nat) -> Real:
        return sorted(error, max(max(s, t), u), max(min(s, t), min(max(s, t), u)), min(min(s, t), u))
    def moment(error: Nat, k: Nat, l: Nat) -> Real:
        return 0 if 3 * flow_degree() < k + l else sum(
            triple(error, factor_number(3 - j, 0, k2, l2), factor_number(3 - j, 1, k1 - k2, l1 - l2), factor_number(3 - j, 2, k - k1, l - l1))
            for l1 in range(l + 1) for k1 in range(k + 1) for l2 in range(l1 + 1) for k2 in range(k1 + 1))
    return sqrt(sum(factorial(k) * factorial(l) * (abs(moment(0, k, l) - probe_moment(p, 3 - j, j, k, l)) + moment(1, k, l)) ** 2
                    for k in range(probe_size(3)) for l in range(probe_size(3))))

assert all(probe_known(i // 4, i % 4) != 3 or third_error(i // 4, i % 4) <= probe_error(i // 4, 3) for i in range(4 * probe_exact()))


# ===== fourths =====

# needs: motifs
# ---- The fourth moments ----
# The form of the tallies for chords of length n.
def fourth_form(f: Nat, n: Nat) -> Nat: ...

@table(fourth_count(), 2 * duet_room)
def fourth_unit(f: Nat, n: Nat) -> Real:
    return 6 * duet_unit(2 * f + 6, tally_gain(fourth_form(f, n)), 0) ** 2

# A bound on what a block adds, from so many chords of the function, or else from the one of its majorant.
def fourth_chords(f: Nat, coarse: Nat, count: Nat, grades: Nat, t: Nat, w: Nat, n: Nat) -> Real:
    voice = 2 * f + 6 + coarse
    d = voice_dict(voice)
    e = d // 2
    ties = motif_ties(t, w, n)
    rarest = motif_rarest(e, t, w, n)
    base = tally_base(fourth_form(f, n))
    gain = tally_gain(fourth_form(f, n))
    @table(count)
    def axes(k: Nat) -> Nat:
        return chord_axes(ties, count, k, n) if coarse == 0 else 0
    @table(count)
    def weight(k: Nat) -> Real:
        return mask_factorial(ties, axes(k))
    @table(grades, count)
    def tally(r: Nat, k: Nat) -> Nat:
        return duet_total(base, gain, voice, d, grade_floor(e, r, t), grade_after(e, r, t), grade_need(r), grade_roof(e, r, t), t, w, n, axes(k))
    def both(r: Nat, s: Nat) -> Real:
        return grade_chance(rarest, r, s) * sum(weight(k) * tally_product(base, tally(r, k), tally(s, k)) for k in range(count))
    return fourth_unit(f, n) * sum(both(r + 1, s) if r == 0 or s != 1 else 0 for r in range(grades - 1) for s in range(grades))

# Most blocks are so small that the majorant's one term will do.
def fourth_threshold(f: Nat) -> Real: ...

def fourth_block(f: Nat, e: Nat, t: Nat, w: Nat, n: Nat) -> Real:
    count = mask_block(motif_ties(t, w, n), n)
    grades = motif_grades(e, t, w, n, 1, duet_room)
    crude = fourth_chords(f, 1, 1, grades, t, w, n)
    return crude if crude < fourth_threshold(f) * count else fourth_chords(f, 0, count, grades, t, w, n)

# The sum of that over a motif and its extensions. Its last slot is last - 1, and the next digit of w has that place.
def fourth_tree(f: Nat, e: Nat, t: Nat, w: Nat, place: Nat, last: Nat, n: Nat, room: Nat) -> Real:
    def own(weight: Real) -> Real:
        return 0 if weight == 0 else weight * fourth_block(f, e, t, w, n)
    return 0 if room == 0 or motif_needed(e, t, w, n) == 0 else own(motif_weight(e, probe_fold(fourth_probe(f)), t, w, n)) + sum(
        fourth_tree(f, e, t, w + place * gap, place * last, last - gap, n + 1, room - 1) for gap in range(last))

# These parts share out the work evenly.
@table(27, fourth_count())
def fourth_part(a: Nat, f: Nat) -> Real:
    e = union_dict(fourth_probe(f)) // 2
    def branch(t: Nat) -> Real:
        return fourth_tree(f, e, t, 0, 1, t, min(t, 1), 2 * duet_room)
    return sum(branch(27 * t + a) for t in range((note_slots(e) + 1 + 26 - a) // 27))

assert all(voice_unit(2 * f + 7) == voice_unit(2 * f + 6)
           and all(mirror_sign(fourth_probe(f), g) ** fourth_axis(f) * fourth_centre(f) == fourth_centre(f) for g in range(fold_order(probe_fold(fourth_probe(f)))))
           and show(voice_centred(f, 0) ** 4 + sum(fourth_part(a, f) for a in range(27))) <= fourth_value(f) for f in range(fourth_count()))


# ===== hashes =====

# needs: flow
# ---- Hashes of the product of a lead with a pattern of the push ----
# Of the images of a pattern we need only those with the greatest hashes. Those are sums of powers modulo a prime, with a term for each pair
# of a slot and a xi. Its exponent is the difference of their sites, so the sums factorise.
@table(site_count)
def site_power(n: Nat) -> Nat:
    return 1 if n == 0 else 654321 * site_power(n - 1) % 1048573

# The powers for an image of site n, and for its opposite.
@table(turn_total(), site_count)
def site_hash(g: Nat, n: Nat) -> Nat:
    image = turn_site(g, n) % site_count
    return site_power(image) + 0x100000000 * site_power(2 * site_origin - image)

# Their sum over the slots of a pattern, from the least one up.
def pattern_hash(g: Nat, least: Nat, d: Nat, k: Nat) -> Nat:
    s = dict_last(d, k) // 2
    return 0 if k <= dict_parent(d, k) else pattern_hash(g, least, d, dict_parent(d, k)) + (0 if s < least else site_hash(g, site_origin if s == 1 else s % site_count))

@table(turn_total(), dict_size(3))
def lead_hash(g: Nat, x: Nat) -> Nat:
    return pattern_hash(g, 0, 3, x) % 0x100000000

@table(turn_total(), dict_size(5))
def push_hash(g: Nat, y: Nat) -> Nat:
    return site_power(site_origin) * (pattern_hash(g, 0, 5, y) % 0x100000000)

@table(turn_total(), dict_size(5))
def push_noise(g: Nat, y: Nat) -> Nat:
    return pattern_hash(g, site_count, 5, y)

# The lead's top is at site n, as seen from the push, and may be a xi. The hash of the xi comes first, since it needs no more of the lead.
def noise_hash(g: Nat, noisy: Nat, n: Nat, y: Nat) -> Nat:
    both = push_noise(g, y) + noisy * site_hash(g, n)
    return both % 0x100000000 * (both // 0x100000000) % 1048573

def whole_hash(g: Nat, noisy: Nat, n: Nat, x: Nat, y: Nat) -> Nat:
    top = site_hash(g, n)
    return (push_hash(g, y) + top % 0x100000000 * lead_hash(g, x)) % 1048573 * ((push_noise(g, y) + noisy * top) // 0x100000000) % 1048573

# We append a digit for each of the images 1 to g that ties, unless one of them wins.
def noise_rivals(own: Nat, noisy: Nat, n: Nat, y: Nat, rivals: Nat, g: Nat) -> Nat:
    hash = noise_hash(g, noisy, n, y)
    return rivals if g == 0 else 0 if own < hash else noise_rivals(own, noisy, n, y, 16 * rivals + g if hash == own else rivals, g - 1)

def whole_ties(own: Nat, noisy: Nat, n: Nat, x: Nat, y: Nat, ties: Nat, rivals: Nat) -> Nat:
    hash = 0 if rivals < 16 else whole_hash(rivals % 16, noisy, n, x, y)
    return ties if rivals < 16 else 0 if own < hash else whole_ties(own, noisy, n, x, y, ties + 1 if hash == own else ties, rivals // 16)


# ===== hands =====

# needs: products masks
# ---- Hands: the splits of a pattern, which serve its whole block ----
def cursor_length(c: Nat) -> Nat:
    return 0 if c == 0 else cursor_length(c - 1 - cursor_drop(c)) + 1

# Two cursors spell a decreasing list of n variables. After its first, the higher cursor moves on.
def cursor_top(p: Nat, q: Nat) -> Nat:
    return max(p, q) // 0x100000000

def cursor_next(p: Nat, q: Nat) -> Nat:
    return max(p, q) - 1 - cursor_drop(max(p, q))

def cursor_ties(p: Nat, q: Nat, n: Nat) -> Nat:
    r = cursor_next(p, q)
    s = min(p, q)
    return 0 if n < 2 else 2 * cursor_ties(r, s, n - 1) + (1 if cursor_top(r, s) == cursor_top(p, q) else 0)

# Where a field must be placed to take a hand.
def hand_place(hand: Nat, mask: Nat, p: Nat, q: Nat, n: Nat) -> Nat:
    return (product_place(0, 0) if n == 0 else product_place(0, cursor_top(p, q)) if mask % 2 == hand
            else hand_place(hand, mask // 2, cursor_next(p, q), min(p, q), n - 1))

# The hand's number in dictionary d, if that is placed at a.
def hand_number(d: Nat, a: Nat, hand: Nat, mask: Nat, p: Nat, q: Nat, n: Nat) -> Nat:
    x = 0 if n == 0 else hand_number(d, a, hand, mask // 2, cursor_next(p, q), min(p, q), n - 1)
    return dict_step(d, x, cursor_top(p, q) - 2 * a) if n != 0 and mask % 2 == hand else x

def hand_pattern(f: Nat, hand: Nat, mask: Nat, p: Nat, q: Nat, n: Nat) -> Nat:
    return hand_number(field_dict(f + 1), hand_place(hand, mask, p, q, n), hand, mask, p, q, n)

# We deal n + 1 more variables to the monomials x and y, along the graphs A and B. All but the last five go where `mask` says.
# If those can then follow the bits of i, we add bit times step^i.
def hand_set(A: Nat, B: Nat, mask: Nat, bit: Nat, step: Nat, a: Nat, b: Nat, x: Nat, y: Nat, p: Nat, q: Nat, n: Nat) -> Nat:
    v = cursor_top(p, q)
    def rest(more: Nat, c: Nat, i: Nat, j: Nat) -> Nat:
        return (0 if j == 0 else more) if n == 0 else hand_set(
            A, B, mask // 2, more, step * step if n < 5 else step, a, c, i, j, cursor_next(p, q), min(p, q), n - 1)
    b1 = product_place(0, v) if y == 0 else b
    x1 = graph_step(A, x, v - 2 * a) if n < 5 or mask % 2 == 1 else 0
    y1 = graph_step(B, y, v - 2 * b1) if n < 5 or mask % 2 == 0 else 0
    return (0 if x1 == 0 else rest(bit * step if n < 5 else bit, b, x1, y)) + (0 if y1 == 0 else rest(bit, b1, x, y1))

# The set of those i with which two fields can take the list, if f takes its first variable.
def hand_choices(f: Nat, g: Nat, mask: Nat, p: Nat, q: Nat, n: Nat) -> Nat:
    a = product_place(0, cursor_top(p, q))
    x = graph_step(field_lines(f), 0, cursor_top(p, q) - 2 * a)
    return 0 if x == 0 else hand_set(field_lines(f), field_lines(g), mask, 1, 2, a, product_place(0, 0), x, 0, cursor_next(p, q), min(p, q), n - 2)

# A slot that is both among the first i words of a row at a, and in another at b.
def row_common(row: Nat, other: Nat, a: Nat, b: Nat, i: Nat) -> Nat:
    word = row_word(row, i - 1)
    return 0 if i == 0 else word_slot(word) + a if word != 0 and row_find(other, word_slot(word) + a - b) != 0 else row_common(row, other, a, b, i - 1)

def common_head(left: Nat, right: Nat, a: Nat, b: Nat) -> Nat:
    return row_common(left, right, a, b, row_length(left)) if left < right else row_common(right, left, b, a, row_length(right))

# Say that field f at a takes pattern x, and the other at b takes y. We keep the places of their tensors,
def hand_tensors(f: Nat, x: Nat, y: Nat) -> Nat:
    return tensor_place(f, x) + 0x100000000 * tensor_place(2 - f, y)

# and 2 b, plus one if they can have lines.
def hand_linked(f: Nat, a: Nat, b: Nat, x: Nat, y: Nat) -> Nat:
    return 2 * b + min(1, common_head(graph_row(field_lines(f + 1), x), graph_row(field_lines(2 - f + 1), y), a, b))

# The diagrams of one component of each tensor, and of the first one's sibling.
def hand_diagrams(lanes: Nat, f: Nat, a: Nat, linked: Nat, both: Nat, under: Nat) -> Nat:
    i = both % 0x100000000
    j = both // 0x100000000
    return lane_dot(lanes, tensor_row(i), tensor_row(i + 1), tensor_row(j), a, linked // 2, under) + (0 if linked % 2 == 0 else product_lines(
        lanes, f, 2 - f, field_lines(f), field_lines(2 - f), a, linked // 2, tensor_number(i), tensor_number(i + 1), tensor_number(j), 2 * (0x40000 + a), 0, under, 16))

# A mask's factorial, with a table for its last variables.
@table(1024, 2048)
def short_under(ties: Nat, mask: Nat) -> Nat:
    return mask_factorial(ties, mask)

def mask_under(ties: Nat, mask: Nat) -> Nat:
    return 1 if ties == 0 else short_under(ties, mask) if ties < 1024 and mask < 2048 else mask_longer(ties, mask, mask_under(ties // 2, mask // 2))

# Likewise the components of both tensors, if one more variable goes first to hand 1, with axis 0.
@table(1024, 1024)
def short_both(mask: Nat, axes: Nat) -> Nat:
    return 2 * mask_axes(1, mask, axes) + 0x100000000 * mask_axes(0, mask, axes)

def mask_both(mask: Nat, axes: Nat) -> Nat:
    def longer(rest: Nat) -> Nat:
        return rest + (rest % 0x100000000 + 2 * (axes % 2) if mask % 2 == 1 else 0x100000000 * (rest // 0x100000000 + axes % 2))
    return 0 if axes == 0 else short_both(mask, axes) if mask < 1024 and axes < 1024 else longer(mask_both(mask // 2, axes // 2))


# ===== blocks =====

# needs: hands
# ---- The mean square of the divergence, block by block ----
# The mean square of a Hermite product is its factorial. We add them up in whole numbers, whose unit is 2^16.
def survey_square(weight: Nat, top: Nat) -> Nat:
    return weight * top // 0x10000 * top + weight * top % 0x10000 * top // 0x10000 + 1

def survey_tally(p: Nat, q: Nat, axes: Nat) -> Nat:
    return tally_refined(0x20000000000, product_tally(1, 0, 2, p, q, axes), product_tally(4096, 0, 2, p, q, axes))

# The sum over the block of two cursors.
def survey_precise(p: Nat, q: Nat, n: Nat, ties: Nat) -> Nat:
    return sum(0 if mask_factorial(ties, axes) == 0 else survey_square(mask_factorial(ties, axes), tally_top(0x20000000000, survey_tally(p, q, axes)))
               for axes in range(2 ** n))

# The same, but we first list the pattern's splits, and then give the two axes of its first variable a lane each.
def survey_fast(p: Nat, q: Nat, n: Nat, ties: Nat) -> Nat:
    # The lowest bit of a split is the side that takes the first variable, and the rest is a mask.
    sets = 2 * 2 ** (n - 6)
    @table(sets)
    def set(w: Nat) -> Nat:
        return hand_choices(w % 2 * 2 + 1, 2 - w % 2 * 2 + 1, w // 2, p, q, n)
    @table(sets)
    def size(w: Nat) -> Nat:
        return mask_size(set(w))
    count = sum(size(w) for w in range(sets))
    @table(sets)
    def start(w: Nat) -> Nat:
        return count if size(w) == 0 else sum(size(u) for u in range(w))
    @table(count)
    def split(k: Nat) -> Nat:
        return sum(w + sets * mask_member(set(w), k - start(w)) if start(w) <= k and k < start(w) + size(w) else 0 for w in range(sets))
    a = product_place(0, cursor_top(p, q))
    @table(count, 2)
    def part(k: Nat, hand: Nat) -> Nat:
        return hand_pattern(split(k) % 2 * 2 if hand == 1 else 2 - split(k) % 2 * 2, hand, 2 * (split(k) // 2) + 1, p, q, n)
    @table(count)
    def tensors(k: Nat) -> Nat:
        return hand_tensors(split(k) % 2 * 2, part(k, 1), part(k, 0))
    @table(count)
    def place(k: Nat) -> Nat:
        return hand_linked(split(k) % 2 * 2, a, hand_place(0, 2 * (split(k) // 2) + 1, p, q, n), part(k, 1), part(k, 0))
    # The diagrams, if the other variables have those axes and ties.
    def total(lanes: Nat, axes: Nat, equal: Nat, unit: Nat) -> Nat:
        def term(k: Nat) -> Nat:
            own = split(k)
            under = unit * mask_under(equal, own // 2)
            return 0 if under < unit else hand_diagrams(lanes, own % 2 * 2, a, place(k), tensors(k) + mask_both(own // 2, axes), under)
        return sum(term(k) for k in range(count))
    terms = total(0, 0, 0, 0)
    bias = total(0, 0, 0, 1)
    def squares(axes: Nat, under: Nat) -> Nat:
        unit = bias // 0x80000000 // under + 1
        step = under * unit
        word = total(2, axes, mask_ties(ties // 2, axes), unit)
        def square(weight: Nat, lane: Nat) -> Nat:
            top = (max(step * (lane + terms) + terms - bias, bias - step * lane) + bias // 480000 + 1) // (0x4000 * weight) + 1
            return weight * (top * top)
        return square(mask_under(ties, 2 * axes), word % 0x100000000) + square(mask_under(ties, 2 * axes + 1), word // 0x100000000)
    return sum(0 if mask_under(ties // 2, axes) == 0 else squares(axes, mask_under(ties // 2, axes)) for axes in range(2 ** (n - 1))) // 0x10000 + 1

# Most blocks are so small that the majorant's one term will do instead. The largest are too precious for lanes, and the longest would overflow them.
def survey_threshold(precious: Nat) -> Nat: ...
def survey_length() -> Nat: ...

def survey_block(p: Nat, q: Nat) -> Nat:
    n = cursor_length(p) + cursor_length(q)
    ties = cursor_ties(p, q, n)
    crude = survey_square(mask_factorial(ties, 0), tally_top(0x20000000000, product_tally(1, 1, 3, p, q, 0)))
    return (crude if crude < survey_threshold(0) * mask_block(ties, n)
            else survey_fast(p, q, n, ties) if 1 < n and n <= survey_length() and crude < survey_threshold(1) else survey_precise(p, q, n, ties))

# To meet each pattern once, we deal it out until its two parts have a common head. We name that first split by the push's part.
def split_name(a: Nat, b: Nat, x: Nat, y: Nat) -> Nat:
    return 0 if x == 0 or y == 0 or common_head(graph_row(field_heads(1), x), graph_row(field_heads(3), y), a, b) == 0 else 1 + (0x100000000 * b + y)

def split_first(A: Nat, B: Nat, p: Nat, q: Nat, a: Nat, b: Nat, x: Nat, y: Nat) -> Nat:
    v = p // 0x100000000
    r = p - 1 - cursor_drop(p)
    def rest(c: Nat, d: Nat, i: Nat, j: Nat) -> Nat:
        return split_first(A, B, q, r, c, d, i, j) if r < q else split_name(c, d, i, j) if r == 0 else split_first(A, B, r, q, c, d, i, j)
    a1 = product_place(0, v) if x == 0 else a
    b1 = product_place(0, v) if y == 0 else b
    x1 = word_entry(row_find(graph_row(A, x), v // 2 - a1), v % 2)
    name = 0 if x1 == 0 else rest(a1, b, x1, y)
    y1 = word_entry(row_find(graph_row(B, y), v // 2 - b1), v % 2) if name == 0 else 0
    return name if y1 == 0 else rest(a, b1, x, y1)

def survey_first(p: Nat, q: Nat) -> Nat:
    return 0 if p + q == 0 else split_first(field_lines(1), field_lines(3), max(p, q), min(p, q), product_place(0, 0), product_place(0, 0), 0, 0)


# ===== kinetic =====

# needs: blocks hashes
# ---- The kinetic energy ----
# It is an eighth of the mean square of the divergence, per site, if each term is divided by its degree in xi. So we sum over the patterns
# whose highest xi is at the origin. Each is a lead times a pattern of the push, with a common head.

# For each head, a list of the patterns of the leads that have it.
def lead_count() -> Nat: ...
def lead_head(j: Nat) -> Nat: ...
def lead_list(s: Nat) -> Nat: ...
def lead_start(j: Nat) -> Nat: ...
def lead_entry(i: Nat) -> Nat: ...

def lead_length(j: Nat) -> Nat:
    return lead_start(j + 1) - lead_start(j)

def lead_search(x: Nat, j: Nat, i: Nat, n: Nat) -> Nat:
    return i if n <= 1 else lead_search(x, j, i + n // 2 if lead_entry(lead_start(j) + (i + n // 2)) <= x else i, (n + 1) // 2)

def lead_top(s: Nat) -> Nat:
    return 1 if s == 1 else slot_mark

def lead_listed(x: Nat, s: Nat) -> Nat:
    j = lead_list(s)
    i = lead_search(x, j, 0, lead_length(j))
    return 1 if s == 0 or j < lead_count() and lead_head(j) == s and i < lead_length(j) and lead_entry(lead_start(j) + i) == x and (
        dict_last(3, x) // 2 == lead_top(s) and (s == 1 or dict_twin(3, 0, 1, 0, dict_parent(3, x)) < dict_size(1))) else 0

assert all(
    dict_last(3, x) // 2 != 1 and dict_last(3, x) // 2 != slot_mark or lead_listed(x, graph_variable(dict_steps(3), x, i) // 2) == 1
    for x in range(graph_size(dict_steps(3))) for i in range(graph_width(dict_steps(3), x)))

# A pattern of the push has all the heads of its multiples.
def push_inherits(y: Nat, z: Nat) -> Nat:
    g = push_graph(1)
    return 1 if all(graph_step(g, z, graph_variable(g, z, i)) == 0 or graph_step(g, y, graph_variable(g, z, i)) != 0 for i in range(graph_width(g, z))) else 0

assert all(dict_last(5, y) // 2 < slot_mark or push_inherits(y, dict_step(5, y, graph_variable(dict_steps(5), y, i))) == 1
           for y in range(graph_size(dict_steps(5))) for i in range(graph_width(dict_steps(5), y)))

def cursor_noise(c: Nat) -> Nat:
    return 0 if c == 0 or c // 0x200000000 < slot_mark else 1 + cursor_noise(c - 1 - cursor_drop(c))

def mark_cursor(d: Nat, c: Nat) -> Nat:
    return dict_cursor(d, site_origin, dict_step(d, 0, 2 * slot_mark + c))

assert turn_total() <= 16 and dict_step(3, 0, 2 * slot_mark) < dict_size(3) and dict_step(5, 0, 2 * slot_mark) < dict_size(5)

# The patterns whose first split has a lead from list j at a, and pattern y of the push at b. That list's head must be their common one.
def kinetic_list(j: Nat, a: Nat, y: Nat, b: Nat) -> Nat:
    head = lead_head(j)
    noisy = 0 if head == 1 else 1
    n = (1 if head == 1 else site_origin) + a - b
    rivals = noise_rivals(noise_hash(0, noisy, n, y), noisy, n, y, 1, turn_total() - 1)
    def total(first: Nat, heads: Nat, row: Nat, q: Nat) -> Nat:
        def term(ties: Nat, p: Nat) -> Nat:
            return turn_total() * survey_block(p, q) // (ties * (cursor_noise(q) + noisy)) + 1 if (
                survey_first(p, q) == 1 + (0x100000000 * b + y) and (a != b or p != mark_cursor(3, 0) or q != mark_cursor(5, 0))) else 0
        def entry(x: Nat) -> Nat:
            ties = whole_ties(whole_hash(0, noisy, n, x, y), noisy, n, x, y, 1, rivals) if common_head(graph_row(heads, x), row, a, b) == head + a else 0
            return 0 if ties == 0 else term(ties, dict_cursor(3, a, x))
        return sum(entry(lead_entry(first + i)) for i in range(lead_length(j)))
    return 0 if rivals == 0 else total(lead_start(j), field_heads(1), graph_row(field_heads(3), y), dict_cursor(5, b, y))

# We place the two so that they share the push's head s, and so that the highest xi is at the origin.
def kinetic_head(j: Nat, y: Nat, s: Nat) -> Nat:
    b = site_origin - (s + lead_top(lead_head(j)) - lead_head(j) - slot_mark)
    return 0 if s == 0 else kinetic_list(j, s + b - lead_head(j), y, b)

# These parts share out the work evenly.
@table(512, 31)
def kinetic_part(b: Nat, a: Nat) -> Nat:
    def pattern(y: Nat) -> Nat:
        row = graph_row(push_graph(1), y)
        return sum(kinetic_head(31 * j + a, y, word_slot(row_word(row, i))) for i in range(row_length(row)) for j in range((lead_count() + 30 - a) // 31))
    return sum(pattern(512 * y + b) for y in range((dict_size(5) + 511 - b) // 512))

kinetic_total = sum(kinetic_part(b, a) for b in range(512) for a in range(31))

# We left out the square of the origin's xi, where the divergence has one more term.
def kinetic_square(a: Nat, c: Nat) -> Real:
    tally = survey_tally(mark_cursor(2, a), mark_cursor(2, c), 0)
    size = (abs(product_unit(0, 2) * signed_value(tally_centre(0x20000000000, tally)) + (1 / flow_noise() if a == c else 0))
            + product_unit(0, 2) * tally_radius(0x20000000000, tally))
    return size ** 2 if a == c else size ** 2 / 2

flow_kinetic = show(((256 * product_unit(0, 2)) ** 2 * kinetic_total + sum(kinetic_square(a, c) for a in range(2) for c in range(a + 1))) / 8)


# ===== corners =====

# needs: lattice
# ---- Linear tests that exclude every exchange at its leftmost step ----
# Test t is passed if test_margin(t) + sum over k of arrow(t, k) . u(site(t, k)) is positive.
# An arrow is a vector of the lattice, and goes by the number of its site. The last site is the origin.
def test_count() -> Nat: ...
def test_length(t: Nat) -> Nat: ...
def test_site(t: Nat, k: Nat) -> Nat: ...
def test_arrow(t: Nat, k: Nat) -> Nat: ...
def test_margin(t: Nat) -> Real: ...

assert all(test_site(t, k) < site_count and 2 * site_leash() + site_distance(test_site(t, k)) < site_reach
           and test_arrow(t, k) < site_count and site_distance(test_arrow(t, k)) < site_reach
           for t in range(test_count()) for k in range(test_length(t)))
assert all(test_site(t, test_length(t) - 1) == site_origin and all(
    k == l or test_site(t, k) != test_site(t, l) for k in range(test_length(t)) for l in range(test_length(t))) for t in range(test_count()))

def test_gradient(t: Nat) -> Real:
    return sum(site_distance(test_arrow(t, k)) ** 2 for k in range(test_length(t)))

# Route r goes through the terms of test r // 2, perhaps backwards.
def route_term(r: Nat, k: Nat) -> Nat:
    return k if r % 2 == 0 else test_length(r // 2) - 1 - k

def route_site(r: Nat, k: Nat) -> Nat:
    return test_site(r // 2, route_term(r, k))

def route_arrow(r: Nat, k: Nat) -> Nat:
    return test_arrow(r // 2, route_term(r, k))

def walk_step(a: Nat, b: Nat, c: Nat, k: Nat) -> Nat:
    return a if k == 0 else b if k == 1 else c

# Suppose that electrons replace each other along the first n of those steps. Then a test at their starts sees the same ones as a test at
# their ends did before. We count the pairs that conflict, since their arrows are opposite, and the steps use up both their margins.
def walk_conflicts(n: Nat, a: Nat, b: Nat, c: Nat) -> Nat:
    def strays(r: Nat, end: Nat) -> Nat:
        return sum(0 if route_site(r, k + 1) == route_site(r, k) + walk_step(a, b, c, k + end) - site_origin else 1 for k in range(n - 1))
    def conflict(r: Nat, s: Nat) -> Nat:
        return 1 if test_length(r // 2) == n and test_length(s // 2) == n and strays(r, 0) == 0 and strays(s, 1) == 0 and sum(
            0 if route_arrow(r, k) + route_arrow(s, k) == 2 * site_origin else 1 for k in range(n)) == 0 and (
            test_margin(r // 2) + test_margin(s // 2) <= sum(
                site_position(walk_step(a, b, c, k), l) * site_position(route_arrow(s, k), l) for k in range(n) for l in range(lattice_dim()))) else 0
    return sum(conflict(r, s) for r in range(2 * test_count()) for s in range(2 * test_count()))

@table(site_count)
def walk_open(a: Nat) -> Nat:
    return 1 if site_is_step(a) != 0 and walk_conflicts(1, a, a, a) == 0 else 0

# A test of another kind keeps the origin from swapping with this site.
def swap_site() -> Nat: ...

def corner_conflicts(a: Nat, b: Nat) -> Nat:
    return 1 if a + b == 2 * site_origin and (a == swap_site() or b == swap_site()) else walk_conflicts(2, a, b, b)

# If b is the leftmost step, then some tests conflict.
assert all(walk_open(a) == 0 or all(walk_open(b) == 0 or lattice_spacing() < site_position(a, 0) + site_position(b, 0) or all(
    walk_open(c) == 0 or site_position(b, 0) + site_position(c, 0) < -lattice_spacing()
    or corner_conflicts(a, b) + corner_conflicts(b, c) + walk_conflicts(3, a, b, c) != 0
    for c in range(site_count)) for b in range(site_count)) for a in range(site_count))


# ===== rough =====

# needs: legs tallies
# ---- The derivatives of the legs, roughly ----
# There are so many probes that we take them in wide numbers.
def bend_unit(stretched: Nat) -> Real: ...

@table(2, 2, dict_size(0))
def bend_wide(stretched: Nat, c: Nat, x: Nat) -> Nat:
    return signed_near(bend_jet(stretched, c, x) / bend_unit(stretched))

def signed_flip(flips: Nat, s: Nat) -> Nat:
    return 2 * (s // 2) + (s + flips) % 2

# To add up n products, we drop their last 13 bits, and give each an offset. This is the signed_code of their signed_times, but faster.
def rough_term(s: Nat, t: Nat) -> Nat:
    a = s // 0x100000000
    b = t // 0x100000000
    size = (a * b + (a * (t % 0x100000000) + b * (s % 0x100000000)) // 0x100000000 + 4096) // 8192
    return 0x2000000000000 + size - 2 * size * ((s + t) % 2)

def rough_total(n: Nat, terms: Nat) -> Nat:
    return signed_sub(8192 * (terms - 0x2000000000000 * n), 8192 * (0x2000000000000 * n - terms))

# So this bounds the error of any derivative of order n, as long as all numbers stay below one.
@table(9, dict_size(0))
def bend_slack(n: Nat, x: Nat) -> Nat:
    return 1 if n == 0 else sum(0 if leg_target(n - 1, x, i) == 0 else bend_slack(n - 1, leg_target(n - 1, x, i)) + 4099 for i in range(leg_width(n - 1, x)))

# We need the directions only at the variables of the nonlinear terms.
@table(2 * site_count)
def bend_uses(v: Nat) -> Nat:
    return graph_step(dict_graph(0, 1), 0, v) if v < 2 * site_count else 0

assert flow_degree() <= 8 and all(leg_target(n, x, i) == 0 or leg_target(n, x, i) < dict_count(0, n) and (
    bend_uses(graph_variable(dict_graph(0, n), x, i)) != 0 or n == 0 and dict_degree(0, leg_target(n, x, i)) == 1)
    for n in range(8) for x in range(dict_count(0, n + 1)) for i in range(leg_width(n, x)))


# ===== seconds =====

# needs: rough
# ---- The first and second moments of the probes, by Parseval's identity ----
# Symmetry 6 is the inversion. It exchanges the legs of a bond, so only the first needs its own derivatives.
assert 6 < turn_total() and all(turn_entry(6, k, l) == (-1 if k == l else 0) for k in range(lattice_dim()) for l in range(lattice_dim()))

@table(dict_size(0))
def bend_image(x: Nat) -> Nat:
    v = dict_last(0, x)
    return 0 if x <= dict_parent(0, x) else dict_step(0, bend_image(dict_parent(0, x)), 2 * turn_slot(6, v // 2) + v % 2)

assert all(bend_image(x) < dict_count(0, n) and bend_slack(n, bend_image(x)) == bend_slack(n, x) for n in range(9) for x in range(dict_count(0, n)))

# Table dn has the derivatives of the orders (n - l, l). We have no room to keep those of all probes, and an inner table can't use itself.
def probe_seconds(p: Nat) -> Nat:
    legs = probe_length(p)
    own = legs - probe_bond(p)
    stretched = probe_stretched(p)
    @table(own, 2, 2 * site_count)
    def direction(j: Nat, k: Nat, v: Nat) -> Nat:
        return 0 if bend_uses(v) == 0 else signed_near(leg_direction(p, k, v + 2 * probe_site(p, j) - 2 * site_origin))
    def d0(j: Nat, c: Nat, l: Nat, x: Nat) -> Nat:
        return bend_wide(stretched, c, x)
    @table(own, 2, 2, dict_count(0, 1))
    def d1(j: Nat, c: Nat, l: Nat, x: Nat) -> Nat:
        row = graph_row(dict_graph(0, 0), x)
        def term(word: Nat, axis: Nat) -> Nat:
            y = word_entry(word, axis)
            return 0x2000000000000 if y == 0 else rough_term(direction(j, l - 0, 2 * word_slot(word) + axis), d0(j, c, min(l, 0), y))
        def both(word: Nat) -> Nat:
            return term(word, 0) + term(word, 1)
        return rough_total(2 * row_length(row), sum(both(row_word(row, i)) for i in range(row_length(row))))
    @table(own, 2, 3, dict_count(0, 2))
    def d2(j: Nat, c: Nat, l: Nat, x: Nat) -> Nat:
        row = graph_row(dict_graph(0, 1), x)
        def term(word: Nat, axis: Nat) -> Nat:
            y = word_entry(word, axis)
            return 0x2000000000000 if y == 0 else rough_term(direction(j, l - 1, 2 * word_slot(word) + axis), d1(j, c, min(l, 1), y))
        def both(word: Nat) -> Nat:
            return term(word, 0) + term(word, 1)
        return rough_total(2 * row_length(row), sum(both(row_word(row, i)) for i in range(row_length(row))))
    @table(own, 2, 4, dict_count(0, 3))
    def d3(j: Nat, c: Nat, l: Nat, x: Nat) -> Nat:
        row = graph_row(dict_graph(0, 2), x)
        def term(word: Nat, axis: Nat) -> Nat:
            y = word_entry(word, axis)
            return 0x2000000000000 if y == 0 else rough_term(direction(j, l - 2, 2 * word_slot(word) + axis), d2(j, c, min(l, 2), y))
        def both(word: Nat) -> Nat:
            return term(word, 0) + term(word, 1)
        return rough_total(2 * row_length(row), sum(both(row_word(row, i)) for i in range(row_length(row))))
    @table(own, 2, 5, dict_count(0, 4))
    def d4(j: Nat, c: Nat, l: Nat, x: Nat) -> Nat:
        row = graph_row(dict_graph(0, 3), x)
        … (41 more lines like those above)
        return rough_total(2 * row_length(row), sum(both(row_word(row, i)) for i in range(row_length(row))))
    def jet(j: Nat, c: Nat, n: Nat, l: Nat, x: Nat) -> Nat:
        return (d0(j, c, l, x) if n == 0 else d1(j, c, l, x) if n == 1 else d2(j, c, l, x) if n == 2 else d3(j, c, l, x) if n == 3
                else d4(j, c, l, x) if n == 4 else d5(j, c, l, x) if n == 5 else d6(j, c, l, x) if n == 6 else d7(j, c, l, x) if n == 7 else d8(j, c, l, x))
    def either(j: Nat, c: Nat, n: Nat, l: Nat, x: Nat) -> Nat:
        return jet(j, c, n, l, x) if j < own else signed_flip(dict_degree(0, x) + 1, jet(0, c, n, l, bend_image(x)))
    # The number at leg j of monomial x of leg i.
    @table(own, legs, dict_count(0, 1))
    def inner(i: Nat, j: Nat, x: Nat) -> Nat:
        return x if i == j else dict_twin(0, probe_site(p, i), 0, probe_site(p, j), x)
    @table(own, legs, dict_size(0))
    def twin(i: Nat, j: Nat, x: Nat) -> Nat:
        return x if i == j or x == 0 else dict_step(0, inner(i, j, dict_parent(0, x)), dict_last(0, x) + 2 * probe_site(p, i) - 2 * probe_site(p, j))
    # The means of products are symmetric, and quickest to sum from the higher order. Each has an error of at most its doubt.
    @table(own, legs, order_count(), order_count(), 2, 2)
    def mean(i: Nat, j: Nat, r: Nat, q: Nat, b: Nat, c: Nat) -> Real:
        n = order_level(r); k = order_part(r, 1); m = order_level(q); l = order_part(q, 1); size = dict_count(0, m)
        def term(x: Nat, y: Nat) -> Nat:
            return signed_code(0x10000000000, 0x400000 * dict_factorial(0, x), signed_times(jet(i, b, n, k, x), either(j, c, m, l, y))) if y < size else 0x10000000000
        return 0 if r < q else sum(term(x, twin(i, j, x)) for x in range(dict_count(0, n))) / 0x10000000000 - dict_count(0, n)
    @table(own, legs, order_count(), order_count())
    def doubt(i: Nat, j: Nat, r: Nat, q: Nat) -> Real:
        n = order_level(r); m = order_level(q); size = dict_count(0, m)
        def term(x: Nat, y: Nat) -> Nat:
            return bend_slack(n, x) + bend_slack(m, y) + 0x200002 if y < size else 0
        return 0 if r < q else sum(term(x, twin(i, j, x)) for x in range(dict_count(0, n))) / 0x4000000000000000
    # The next functions give a value, or else a bound on its error.
    @table(2, legs, factor_count, 2)
    def share(error: Nat, j: Nat, s: Nat, c: Nat) -> Real:
        x = leg_coeff(leg_start(p) + j, s, c) * bend_unit(stretched)
        return x if error == 0 else abs(x)
    @table(2, factor_count, factor_count)
    def sorted(error: Nat, s: Nat, t: Nat) -> Real:
        return 0 if s < t else (1 + probe_bond(p)) * sum(share(error, i, s, b) * sum(share(error, j, t, c) * (
            mean(i, j, s // 2, t // 2, b, c) if error == 0 else doubt(i, j, s // 2, t // 2)) for j in range(legs) for c in range(lattice_dim()))
            for i in range(own) for b in range(lattice_dim()))
    def pair(error: Nat, s: Nat, t: Nat) -> Real:
        return sorted(error, max(s, t), min(s, t))
    def single(error: Nat, s: Nat) -> Real:
        n = order_level(s // 2)
        return sum(share(error, j, s, c) * (0 if dict_count(0, n) == 0 else (
            signed_value(either(j, c, n, order_part(s // 2, 1), 0)) if error == 0 else bend_slack(n, 0)) / 0x4000000000000000)
            for j in range(legs) for c in range(lattice_dim()))
    def moment(error: Nat, i: Nat, j: Nat, k: Nat, l: Nat) -> Real:
        return 0 if flow_degree() * (i + j) < k + l else 1 - error if i + j == 0 else single(error, factor_number(i, 0, k, l)) if i + j == 1 else sum(
            pair(error, factor_number(i, 0, k1, l1), factor_number(i, 1, k - k1, l - l1)) for l1 in range(l + 1) for k1 in range(k + 1))
    return 1 if 0 < bend_unit(stretched) and all(
        all(direction(j, c, v) + 2 < 0x8000000000000000 for v in range(2 * site_count))
        and all(jet(j, c, n, l, x) + 2 * bend_slack(n, x) < 0x8000000000000000 for n in range(9) for l in range(n + 1) for x in range(dict_count(0, n)))
        for j in range(own) for c in range(2)) and all(
        sqrt(sum(factorial(k) * factorial(l) * (abs(moment(0, i, j, k, l) - probe_moment(p, i, j, k, l)) + moment(1, i, j, k, l)) ** 2
                 for k in range(probe_size(i + j)) for l in range(probe_size(i + j)))) <= probe_error(p, i + j) for i in range(3) for j in range(3 - i)) else 0

assert all(probe_seconds(p) == 1 for p in range(probe_count()))

# We reverse a bond by exchanging the noise in two strips across x. That goes wrong only for the monomials that need a wider strip.
@table(dict_size(0))
def bend_width(x: Nat) -> Real:
    return 0 if x <= dict_parent(0, x) else max(2.001 * abs(site_position(dict_last(0, x) // 2, 0)), bend_width(dict_parent(0, x)))

def probe_tail(p: Nat, a: Nat) -> Real:
    width = site_position(probe_site(p, 0), 0) - site_position(probe_site(p, 1), 0)
    return sum(0 if bend_width(x) < width else sum(
        probe_coeff(p, 0, a, c) * bend_jet(probe_stretched(p), c, x) for c in range(lattice_dim())) ** 2 / dict_factorial(0, x) for x in range(dict_size(0)))

assert all(probe_bond(p) == 0 or 16 * (probe_tail(p, 0) + probe_tail(p, 1)) <= probe_overlap(p) for p in range(probe_count()))


# ===== loose =====

# needs: cavity corners
# ---- The price of an electron that fails a test, in two dimensions ----
# See `loosens_flat`.
assert lattice_dim() == 2 and 1 <= site_leash()

loose_price = 37.5 / lattice_volume


# ===== caps =====

# needs: loose probes
# ---- Caps: polynomials that lie above the repulsion or the cost of a test, after smearing by the independent noise ----
# Profile 0 is the repulsion. It is at most a sum of Gaussians, which we give (k = 0), and minus its slope (k = 1), at r^2 = t.
def hill_terms() -> Nat: ...

@table(hill_terms())
def hill_rate(j: Nat) -> Real:
    return sin(pi / hill_terms() * j) ** 2 / (2 * flow_noise() ** 2)

def hill_coeff(t: Real, k: Nat) -> Real:
    return pi / (sqrt(2 * pi) * flow_noise() * hill_terms()) * sum(
        exp(-(hill_rate(j) * t)) * hill_rate(j) ** k for j in range(hill_terms()))

# The others are the costs of tests whose value is fine_shift - x. Profile 1 is a swap's appeal, 2 is its first recoil, and 3 is a linear test.
def fine_shift() -> Real: ...
def appeal_steep() -> Real: ...
def swap_steep() -> Real: ...
def test_steep() -> Real: ...

def fine_steep(profile: Nat) -> Real:
    return swap_steep() if profile < 3 else test_steep()

def fine_recoil(profile: Nat) -> Real:
    return 0 if profile == 1 else 5 / 16 * fine_steep(profile) ** 2

def fine_price(profile: Nat) -> Real:
    return 5 / 16 * appeal_steep() ** 2 + 5 / 2 * loose_price if profile == 1 else 0 if profile == 2 else loose_price

def fine_decay(profile: Nat) -> Real:
    return appeal_steep() if profile == 1 else 0

def normal_density(x: Real) -> Real:
    return exp(-(x ** 2 / 2)) / sqrt(2 * pi)

def normal_cdf(x: Real) -> Real:
    return (1 + erf(x / sqrt(2))) / 2

def fine_shoulder(profile: Nat, x: Real) -> Real:
    k = fine_steep(profile) * flow_noise()
    return (fine_recoil(profile) + 5 / 2 * fine_price(profile)) * (
        exp(k * x) * (normal_density(0) / k + exp(k ** 2 / 2) * (normal_cdf(-x - k) - normal_cdf(-k))))

# They are at most this, times exp(-fine_decay |y|), if t <= max(x, 0)^2.
def fine_height(profile: Nat, t: Real) -> Real:
    x = (fine_shift() - sqrt(t)) / flow_noise()
    return (fine_shoulder(profile, 0) + fine_price(profile) if t <= 0
            else fine_shoulder(profile, min(x, 0)) + fine_price(profile) * normal_cdf(x)) * exp((fine_decay(profile) * flow_noise()) ** 2 / 2)

# We tabulate them all at many levels of t, and find a level below a given t by bisection.
def level_depth() -> Nat: ...
def level_square(k: Nat) -> Real: ...

assert 0 < hill_terms() and level_square(0) == 0
assert 0 < appeal_steep() and 0 < swap_steep() and 0 < test_steep()

@table(2 ** level_depth() + 1, 4)
def level_value(k: Nat, profile: Nat) -> Real:
    return hill_coeff(level_square(k), 0) if profile == 0 else fine_height(profile, level_square(k))

@table(2 ** level_depth() + 1)
def level_slope(k: Nat) -> Real:
    return hill_coeff(level_square(k), 1)

def level_below(t: Real, first: Nat, depth: Nat) -> Nat:
    middle = first + 2 ** (depth - 1)
    return first if depth == 0 else level_below(t, middle if level_square(middle) < t else first, depth - 1)

# The coefficient of t^k in a parabola that is above the profile from level `low` on, and touches the hill at level `mid`.
def level_parabola(profile: Nat, low: Nat, mid: Nat, k: Nat) -> Real:
    t = level_square(mid)
    gap = t - level_square(low)
    bend = (level_value(low, 0) - level_value(mid, 0) - level_slope(mid) * gap) / gap ** 2
    return ((level_value(low, profile) if k == 0 else 0) if profile != 0 or gap == 0
            else level_value(mid, 0) + (level_slope(mid) + bend * t) * t if k == 0
            else -level_slope(mid) - 2 * bend * t if k == 1 else bend)

# -- Around its centre, a cap is a cubic, plus multiples of x^4, y^4 and min(x + shift, 0)^4. --
# Or else it is a quartic, plus multiples of the sixth powers of any three linear functions.
def cap_count() -> Nat: ...
def cap_profile(c: Nat) -> Nat: ...
def cap_sextic(c: Nat) -> Nat: ...
def cap_centre(axis: Nat, c: Nat) -> Real: ...
def cap_coeff(m: Nat, n: Nat, c: Nat) -> Real: ...
def cap_weight(k: Nat, c: Nat) -> Real: ...
def cap_axis(k: Nat, a: Nat, c: Nat) -> Real: ...

def cap_degree(c: Nat) -> Nat:
    return 4 if cap_sextic(c) == 0 else 6

# Linear function k has the slopes a = 0 and 1, and the shift a = 2.
def cap_form(c: Nat, k: Nat, a: Nat) -> Real:
    return cap_axis(k, a, c) if cap_sextic(c) != 0 or k + a == 4 else 1 if a == k % 2 else 0

# The coefficients of x^k in (x - r)^m, and of x^m y^n in (a x + b y + shift)^power.
@table(9, 9)
def cap_choose(m: Nat, k: Nat) -> Real:
    return choose(m, k)

def cap_binomial(r: Real, m: Nat, k: Nat) -> Real:
    return cap_choose(m, k) * (-r) ** (m - k)

def cap_trinomial(power: Nat, a: Real, b: Real, shift: Real, m: Nat, n: Nat) -> Real:
    return cap_choose(power, m) * cap_choose(power - m, n) * (a ** m * b ** n * shift ** (power - m - n))

# The lower terms of a cap have degrees below this. Here are their coefficients, if its centre is moved to (x, y).
def cap_terms(c: Nat) -> Nat:
    return 4 if cap_sextic(c) == 0 else 5

def cap_lower(c: Nat, x: Real, y: Real, k: Nat, l: Nat) -> Real:
    return sum(cap_binomial(x, k + m, k) * sum(cap_binomial(y, l + n, l) * cap_coeff(k + m, l + n, c) for n in range(cap_terms(c) - k - m - l))
               for m in range(cap_terms(c) - k - l))

def cap_shift(c: Nat, x: Real, y: Real, k: Nat) -> Real:
    return cap_form(c, k, 2) - cap_form(c, k, 0) * x - cap_form(c, k, 1) * y

# All its coefficients around the origin, with (last = 1) or without (last = 0) its last power.
@table(cap_count(), 2, 7, 7)
def cap_expanded(c: Nat, last: Nat, m: Nat, n: Nat) -> Real:
    return 0 if cap_degree(c) < m + n else cap_lower(c, cap_centre(0, c), cap_centre(1, c), m, n) + sum(cap_weight(k, c) * cap_trinomial(
        cap_degree(c), cap_form(c, k, 0), cap_form(c, k, 1), cap_shift(c, cap_centre(0, c), cap_centre(1, c), k), m, n) for k in range(2 + last))

# -- Tiles. At x = u x0 + v x1, with u + v = 1, a polynomial is a form in u and v. It is nonnegative if its coefficients are (Bernstein). --
def tile_gap(x0: Real, x1: Real) -> Real:
    return max(max(x0, -x1), 0)

def tile_nearest(profile: Nat, x0: Real, x1: Real, y0: Real, y1: Real) -> Real:
    return tile_gap(x0, x1) ** 2 + tile_gap(y0, y1) ** 2 if profile == 0 else max(x0, 0) ** 2

# The number of negative ones in a cap minus a parabola, on the tile [x0, x1] × [y0, y1].
def tile_faults(c: Nat, x0: Real, x1: Real, y0: Real, y1: Real) -> Nat:
    d = cap_degree(c)
    low = level_below(tile_nearest(cap_profile(c), x0, x1, y0, y1), 0, level_depth())
    mid = level_below((x0 ** 2 + x1 ** 2 + y0 ** 2 + y1 ** 2) / 2, 0, level_depth()) + 1
    last = 1 if cap_sextic(c) != 0 or x1 <= cap_centre(0, c) - cap_axis(2, 2, c) else 0
    @table(3)
    def parabola(k: Nat) -> Real:
        return level_parabola(cap_profile(c), low, mid, k) * exp(-(fine_decay(cap_profile(c)) * tile_gap(y0, y1)))
    @table(d + 1, d + 1)
    def coeff(m: Nat, n: Nat) -> Real:
        return cap_expanded(c, last, m, n) - cap_choose((m + n) // 2, m // 2) * parabola((m + n) // 2) if (
            m % 2 == 0 and n % 2 == 0 and m + n < 5) else cap_expanded(c, last, m, n)
    @table(4, d + 1)
    def power(end: Nat, k: Nat) -> Real:
        return (x0 if end == 0 else x1 if end == 1 else y0 if end == 2 else y1) ** k
    # The coefficient of u^(d - i) v^i in the mth power of x (end = 0) or of y (end = 2).
    def weight(end: Nat, i: Nat, m: Nat) -> Real:
        def term(k: Nat) -> Real:
            return cap_choose(m, k) * cap_choose(d - m, i - k) * (power(end, m - k) * power(end + 1, k))
        return sum(term(min(i, m) - k) for k in range(min(min(i, m), d - max(i, m)) + 1))
    @table(2, d + 1, d + 1)
    def weights(axis: Nat, i: Nat, m: Nat) -> Real:
        return weight(2 * axis, i, m)
    @table(d + 1, d + 1)
    def half(j: Nat, m: Nat) -> Real:
        return sum(weights(1, j, n) * coeff(m, n) for n in range(d + 1 - m))
    return sum(1 if sum(weights(0, i, m) * half(j, m) for m in range(d + 1)) < 0 else 0 for i in range(d + 1) for j in range(d + 1))

# Zero if we can halve a tile until no part has a fault.
def tile_fails(c: Nat, x0: Real, x1: Real, y0: Real, y1: Real, depth: Nat) -> Nat:
    x = (x0 + x1) / 2
    y = (y0 + y1) / 2
    return (1 if depth == 0 else 0 if tile_faults(c, x0, x1, y0, y1) == 0
            else (1 if tile_fails(c, x0, x, y0, y1, depth - 1) != 0 else tile_fails(c, x, x1, y0, y1, depth - 1))
            if y1 - y0 <= 2 * (x1 - x0)
            else (1 if tile_fails(c, x0, x1, y0, y, depth - 1) != 0 else tile_fails(c, x0, x1, y, y1, depth - 1)))

# Outside a square, the first two powers outweigh all other terms. The last two profiles need only the line through the centre.
def cap_width(c: Nat) -> Real: ...

def cap_height(c: Nat) -> Real:
    return cap_width(c) if cap_profile(c) < 2 else 0

# On that square, one of their linear functions is at least this large.
def cap_least(c: Nat) -> Real:
    def size(a: Nat) -> Real:
        return abs(cap_form(c, 0, a)) + abs(cap_form(c, 1, a))
    return abs(cap_form(c, 0, 0) * cap_form(c, 1, 1) - cap_form(c, 0, 1) * cap_form(c, 1, 0)) / max(size(0), size(1)) * cap_width(c) - size(2)

assert all(0 < cap_width(c) and 0 <= cap_least(c) and all(0 <= cap_weight(k, c) for k in range(3))
           and abs(level_value(0, cap_profile(c))) + sum(abs(cap_coeff(m, n, c)) * cap_width(c) ** (m + n) for m in range(cap_terms(c)) for n in range(cap_terms(c) - m))
           <= min(cap_weight(0, c), cap_weight(1, c)) * cap_least(c) ** cap_degree(c)
           and tile_fails(c, cap_centre(0, c) - cap_width(c), cap_centre(0, c) + cap_width(c),
                          cap_centre(1, c) - cap_height(c), cap_centre(1, c) + cap_height(c), 150) == 0 for c in range(cap_count()))


# ===== sextics =====

# needs: caps
# ---- Sixth moments of the probe of order 4, given z ----
# The coefficient of z^m in the Hermite polynomial of degree k.
@table(probe_size(4), probe_size(8))
def given_hermite(k: Nat, m: Nat) -> Real:
    return (real(1) if m == 0 else 0) if k == 0 else (0 if m == 0 else given_hermite(k - 1, m - 1)) - (
        (m + 1) * given_hermite(k - 1, m + 1) if m + 1 < k else 0)

# The stretched moments are nearly these polynomials in z / sqrt(5 / 3).
@table(5, 5, probe_size(8), probe_size(8))
def sextic_moment(i: Nat, j: Nat, a: Nat, b: Nat) -> Real:
    return sum(probe_moment(probe_full(1), i, j, k, l) * (given_hermite(k, a) * given_hermite(l, b))
               for k in range(probe_size(i + j)) for l in range(probe_size(i + j))) if i + j <= 4 and max(a, b) < probe_size(i + j) else 0

# The square of the difference is at most that of probe_error, times this polynomial in each variable (Cauchy and Schwarz).
@table(5, probe_size(8))
def sextic_kernel(order: Nat, a: Nat) -> Real:
    return sum(given_hermite(k, b) * given_hermite(k, a - b) / factorial(k) for k in range(probe_size(order)) for b in range(a + 1))

# We use (S + error)^2 <= (1 + slack) (S^2 + error^2 / slack). Any positive slack would do.
sextic_slack = max(0.001, 70 * probe_error(probe_full(1), 4) / probe_moment(probe_full(1), 4, 0, 0, 0))

# The sixth moment of x Y0 + y Y1 + 1 is at most (1 + 3 S^2) / 4, if S is its stretched fourth moment (Nelson).
# This is the coefficient of x^m y^n z0^a z1^b in a bound on 3 S^2 / 4.
@table(9, 9, probe_size(8), probe_size(8))
def sextic_square(m: Nat, n: Nat, a: Nat, b: Nat) -> Real:
    def product(i: Nat, j: Nat, u: Nat, v: Nat) -> Real:
        return 3 / 4 * (1 + sextic_slack) * cap_trinomial(4, 1, 1, 1, i, j) * cap_trinomial(4, 1, 1, 1, u, v) * (
            sum(sextic_moment(i, j, k, l) * sextic_moment(u, v, a - k, b - l) for k in range(a + 1) for l in range(b + 1))
            + (15 / sextic_slack * probe_error(probe_full(1), i + j) ** 2 * (sextic_kernel(i + j, a) * sextic_kernel(i + j, b)) if i == u and j == v else 0)
        ) if i + j <= 4 and u + v <= 4 else 0
    return sum(product(i, j, m - i, n - j) for i in range(m + 1) for j in range(n + 1)) / sqrt(5 / 3) ** (a + b) if max(a, b) < probe_size(m + n) else 0


# ===== cells =====

# needs: sextics
# ---- Means of polynomials in a probe's functions w, on rectangles of the z plane ----
# Each function is a linear form in z, plus its nonlinear part Y.
# Probe 0 is a single site. Fourth moment 0 is its untilted one, and 1 is the same but stretched. Generator 0 is a rotation by 60°.
assert 1 < fourth_count() and fourth_probe(0) == 0 and probe_length(0) == 1 and probe_site(0, 0) == site_origin
assert all(probe_shape(fourth_probe(f)) == probe_shape(0) and probe_stretched(fourth_probe(f)) == f
           and fourth_axis(f) == 0 and fourth_tilt(f) == 0 and fourth_centre(f) == 0 for f in range(2))
assert 2 < turn_total() and sum(turn_entry(2, k, k) for k in range(lattice_dim())) == 1

# -- Jobs. Each bounds the mean of a profile at (job_offset + w0, w1). Its cells lie between edges along z0 and z1. --
def job_count() -> Nat: ...
def job_probe(q: Nat) -> Nat: ...
def job_profile(q: Nat) -> Nat: ...
def job_margin(q: Nat) -> Real: ...
def job_size(q: Nat, axis: Nat) -> Nat: ...
def job_edge(q: Nat, axis: Nat, i: Nat) -> Real: ...

def job_offset(q: Nat) -> Real:
    return (0 if job_profile(q) == 0 else fine_shift()) + (probe_norm(job_probe(q)) / 2 if job_profile(q) < 3 else job_margin(q) / probe_norm(job_probe(q)))

assert all(job_probe(q) < probe_count() and all(job_edge(q, axis, i) <= job_edge(q, axis, i + 1)
           for axis in range(2) for i in range(job_size(q, axis))) for q in range(job_count()))
assert all(probe_stretched(job_probe(q)) == 0 and (2 <= job_profile(q) or probe_guided(job_probe(q)) == 0) for q in range(job_count()))

# -- Calls. A job pays for each of the three kinds of fourth power with multiples of tilted moments of Y. --
# Moments 0 and 1 serve any probe, by Hölder's inequality. The other terms of (c + Y)^4 are known. If the slack is positive, we need
# no third moment, since 4 c Y^3 <= slack Y^4 + 4 c^2 Y^2 / slack. The one-sided kind is paid for by a sixth moment alone.
def call_count(q: Nat) -> Nat: ...
def call_kind(q: Nat, c: Nat) -> Nat: ...
def call_fourth(q: Nat, c: Nat) -> Nat: ...
def call_weight(q: Nat, c: Nat) -> Real: ...
def call_slack(q: Nat, c: Nat) -> Real: ...

assert all(call_kind(q, c) < 3 and 0 <= call_weight(q, c) and 0 <= call_slack(q, c) and call_fourth(q, c) < fourth_count()
           and probe_stretched(fourth_probe(call_fourth(q, c))) == call_kind(q, c) // 2 and (call_fourth(q, c) < 2 or (
               probe_shape(fourth_probe(call_fourth(q, c))) == probe_shape(job_probe(q)) and fourth_axis(call_fourth(q, c)) == call_kind(q, c) % 2))
           for q in range(job_count()) for c in range(call_count(q)))

# The number after the last call's stands for the caps themselves.
def call_tilt(q: Nat, c: Nat) -> Real:
    return probe_stretch(fourth_probe(call_fourth(q, c))) * fourth_tilt(call_fourth(q, c)) if c < call_count(q) else 0

def probe_crude(p: Nat, f: Nat) -> Real:
    return real(probe_length(p)) ** 3 * sum((site_distance(probe_arrow(p, j)) / probe_norm(p)) ** 4 * fourth_value(f) for j in range(probe_length(p)))

def call_moment(q: Nat, c: Nat) -> Real:
    return probe_crude(job_probe(q), call_fourth(q, c)) if call_fourth(q, c) < 2 else fourth_value(call_fourth(q, c))

def call_budget(q: Nat, c: Nat) -> Real:
    return (1 + call_slack(q, c)) * (sqrt(call_moment(q, c)) ** 3 if call_kind(q, c) == 2 else call_moment(q, c))

# The coefficient of the known term in Y^n.
def call_factor(q: Nat, c: Nat, n: Nat) -> Real:
    return cap_choose(4, n) if call_slack(q, c) == 0 or n < 2 else 6 + 4 / call_slack(q, c) if n == 2 else 0

# The least value of a call's weight on column i.
def call_floor(q: Nat, c: Nat, i: Nat) -> Real:
    t = call_tilt(q, c)
    return min(exp(t * job_edge(q, 0, i) - t ** 2 / 2), exp(t * job_edge(q, 0, i + 1) - t ** 2 / 2))

# -- Skews. A long bond's third moments are unknown, but their totals are small. So all its caps may share one cubic term. --
# At (x, y) = skew_scale Y, we add a multiple of 60 - x^3 + 3 x y^2 / 2 + (4 x^4 + y^4) / 10 >= 0. The cells take back its first three terms.
def skew_weight(q: Nat) -> Real: ...
def skew_scale(q: Nat) -> Real: ...

assert all(skew_weight(q) == 0 or 0 < skew_weight(q) and probe_bond(job_probe(q)) != 0 for q in range(job_count()))

@table(job_count(), 5, 5)
def skew_coeff(q: Nat, m: Nat, n: Nat) -> Real:
    return skew_weight(q) * skew_scale(q) ** (m + n) * (60 if m + n == 0 else -1 if m == 3 and n == 0 else 3 / 2 if m == 1 and n == 2 else 0)

def skew_budget(q: Nat) -> Real:
    return skew_weight(q) * (60 + 11 / 2 * skew_scale(q) ** 4 * probe_crude(job_probe(q), 0) + 9 / 64 * skew_scale(q) ** 2 * probe_overlap(job_probe(q)))

# -- Cells. Each uses a cap, with w1 multiplied by the sign of its row. If the profile ignores y, that sign is zero, and so is the centre's y. --
def job_caps(q: Nat, axis: Nat, i: Nat) -> Nat: ...

def cell_cap(q: Nat, i: Nat, j: Nat) -> Nat:
    return job_caps(q, 0, i) + job_caps(q, 1, j)

def cell_sign(q: Nat, j: Nat) -> Real:
    return (-1 if job_edge(q, 1, j) < 0 else 1) if job_profile(q) < 2 else 0

def cell_centre(q: Nat, i: Nat, j: Nat) -> Real:
    return cap_centre(0, cell_cap(q, i, j)) - job_offset(q)

# The cap's linear function k has these slopes in Y0 and Y1, and in z0 and z1, and this shift.
def cell_slope(q: Nat, i: Nat, j: Nat, k: Nat, a: Nat) -> Real:
    return cap_form(cell_cap(q, i, j), k, a) * cell_sign(q, j) ** a

def cell_drift(q: Nat, i: Nat, j: Nat, k: Nat, a: Nat) -> Real:
    p = job_probe(q)
    return cell_slope(q, i, j, k, 0) * probe_width(p) + cell_slope(q, i, j, k, 1) * probe_shear(p) if a == 0 else cell_slope(q, i, j, k, 1) * probe_height(p)

def cell_shift(q: Nat, i: Nat, j: Nat, k: Nat) -> Real:
    return cap_shift(cell_cap(q, i, j), cell_centre(q, i, j), cap_centre(1, cell_cap(q, i, j)), k)

# How much of each fourth power the calls buy. If Y must fall by a gap g before the last begins, then (x - g)^4 <= 16 x^6 / (729 g^2).
def cell_bought(q: Nat, i: Nat, j: Nat, kind: Nat) -> Real:
    def gap(c: Nat) -> Real:
        return probe_width(job_probe(q)) * job_edge(q, 0, i) + fourth_centre(call_fourth(q, c)) + cell_shift(q, i, j, 2)
    return sum(call_weight(q, c) * call_floor(q, c, i) * (729 / 16 * max(gap(c), 0) ** 2 if kind == 2 else 1) if call_kind(q, c) == kind else 0
               for c in range(call_count(q)))

# The coefficient of Y0^m Y1^n z0^a z1^b in the known terms of call c.
def cell_known(q: Nat, c: Nat, i: Nat, j: Nat, m: Nat, n: Nat, a: Nat, b: Nat) -> Real:
    p = job_probe(q)
    centre = fourth_centre(call_fourth(q, c))
    def known(x: Real, y: Real, shift: Real) -> Real:
        return call_weight(q, c) * sum(call_factor(q, c, m + n + k) * cap_binomial(centre, m + n + k, m + n) * cap_trinomial(4 - m - n - k, x, y, shift, a, b)
                                       for k in range(5 - m - n - max(a + b, 1)))
    return (known(probe_width(p), 0, centre - cell_centre(q, i, j)) if call_kind(q, c) == 0 and n == 0 and b == 0
            else known(probe_shear(p), probe_height(p), centre - cell_sign(q, j) * cap_centre(1, cell_cap(q, i, j))) if call_kind(q, c) == 1 and m == 0 else 0)

# The same for the cap's lower terms, less the skew and the top of the profile. A sextic adds a quarter of its weights.
def cell_lower(q: Nat, i: Nat, j: Nat, m: Nat, n: Nat, a: Nat, b: Nat) -> Real:
    p = job_probe(q)
    c = cell_cap(q, i, j)
    return sum(cap_lower(c, cell_centre(q, i, j), cap_centre(1, c), m + a - k, n + b + k) * cell_sign(q, j) ** (n + b + k)
               * cap_binomial(-probe_width(p), m + a - k, m) * cap_trinomial(n + b + k, probe_shear(p), probe_height(p), 1, k, b) for k in range(a + 1)) + (
        0 if a + b != 0 else -skew_coeff(q, m, n) if m + n != 0
        else (0 if cap_sextic(c) == 0 else sum(cap_weight(k, c) for k in range(3)) / 4) - skew_coeff(q, 0, 0) - level_value(0, job_profile(q)))

def cell_coeff(q: Nat, c: Nat, i: Nat, j: Nat, m: Nat, n: Nat, a: Nat, b: Nat) -> Real:
    return cell_known(q, c, i, j, m, n, a, b) if c < call_count(q) else cell_lower(q, i, j, m, n, a, b)

# Only the probe of order 4 has sextics. The other cells must afford their caps, and use no unknown moments.
assert all(cell_cap(q, i, j) < cap_count() and cap_profile(cell_cap(q, i, j)) == job_profile(q) and (job_profile(q) < 2 or cap_centre(1, cell_cap(q, i, j)) == 0)
           and (cap_sextic(cell_cap(q, i, j)) != 0 and call_count(q) == 0 if job_probe(q) == probe_exact() else cap_sextic(cell_cap(q, i, j)) == 0 and all(
               cap_weight(kind, cell_cap(q, i, j)) * cell_slope(q, i, j, kind, kind % 2) ** 4 <= cell_bought(q, i, j, kind) for kind in range(3)))
           and all(m + n <= probe_known(job_probe(q), n) or all(
               cell_coeff(q, c, i, j, m, n, a, b) == 0 for c in range(call_count(q) + 1) for a in range(5 - m - n) for b in range(5 - m - n - a))
               for m in range(5) for n in range(5 - m))
           for q in range(job_count()) for i in range(job_size(q, 0)) for j in range(job_size(q, 1)))

# The coefficient of z0^a z1^b, in what multiplies sextic_square(m, n) on a cell.
def cell_sextic(q: Nat, i: Nat, j: Nat, m: Nat, n: Nat, a: Nat, b: Nat) -> Real:
    return sum(cap_weight(k, cell_cap(q, i, j)) * (cell_slope(q, i, j, k, 0) ** m * cell_slope(q, i, j, k, 1) ** n) * cap_trinomial(
        8 - m - n, cell_drift(q, i, j, k, 0), cell_drift(q, i, j, k, 1), cell_shift(q, i, j, k), a, b) for k in range(3))

# -- Integrals. That of z^(n + k) from a to b, if z is normal with the mean t. --
# We are given those of z^(n - 1) and z^n, and the latter's integrand at each end.
def stripe_moment(t: Real, a: Real, b: Real, n: Nat, before: Real, now: Real, left: Real, right: Real, k: Nat) -> Real:
    return now if k == 0 else stripe_moment(t, a, b, n + 1, now, t * now + n * before - (right - left), a * left, b * right, k - 1)

# The mean of the cells' terms in Y0^m Y1^n, or else in sextic_square(m, n). First we integrate their coefficient times the powers of z.
def job_term(q: Nat, squares: Nat, m: Nat, n: Nat) -> Real:
    size = probe_size(m + n)
    room = 5 + 4 * squares - m - n
    calls = call_count(q) + 1
    edges = max(job_size(q, 0), job_size(q, 1)) + 1
    # Each call has its stripes along z0, and they all share those along z1.
    def axis(c: Nat) -> Nat:
        return 0 if c < calls else 1
    @table(calls + 1, edges, 2)
    def normal(c: Nat, i: Nat, slope: Nat) -> Real:
        x = job_edge(q, axis(c), i) - call_tilt(q, c)
        return normal_cdf(x) if slope == 0 else normal_density(x)
    @table(calls + 1, edges - 1, size + room)
    def stripe(c: Nat, i: Nat, k: Nat) -> Real:
        return stripe_moment(call_tilt(q, c), job_edge(q, axis(c), i), job_edge(q, axis(c), i + 1), 0, 0, normal(c, i + 1, 0) - normal(c, i, 0), normal(c, i, 1), normal(c, i + 1, 1), k)
    @table(job_size(q, 1), room, calls, job_size(q, 0), room)
    def coeff(j: Nat, b: Nat, c: Nat, i: Nat, a: Nat) -> Real:
        return 0 if room <= a + b else cell_coeff(q, c, i, j, m, n, a, b) if squares == 0 else cell_sextic(q, i, j, m, n, a, b)
    @table(job_size(q, 1), room, size)
    def row(j: Nat, b: Nat, k: Nat) -> Real:
        return sum(coeff(j, b, c, i, a) * stripe(c, i, a + k) for c in range(calls) for a in range(room - b) for i in range(job_size(q, 0)))
    @table(size, size)
    def power(k: Nat, l: Nat) -> Real:
        return sum(row(j, b, k) * stripe(calls, j, b + l) for j in range(job_size(q, 1)) for b in range(room))
    # The slopes in a moment's coefficients also tell how much their error can matter.
    def plain(p: Nat) -> Real:
        @table(size, size)
        def slope(k: Nat, l: Nat) -> Real:
            return sum(given_hermite(k, a) * sum(given_hermite(l, b) * power(a, b) for b in range(l + 1)) for a in range(k + 1))
        return sum(probe_moment(p, m, n, k, l) * slope(k, l) for k in range(size) for l in range(size)) + (
            probe_error(p, m + n) * sqrt(sum(slope(k, l) ** 2 / (factorial(k) * factorial(l)) for k in range(size) for l in range(size))))
    return plain(job_probe(q)) if squares == 0 else sum(sextic_square(m, n, k, l) * power(k, l) for k in range(size) for l in range(size))

@table(2, 9, 9, job_count())
def job_terms(squares: Nat, m: Nat, n: Nat, q: Nat) -> Real:
    return job_term(q, squares, m, n) if (m + n <= probe_known(job_probe(q), n) if squares == 0 else m + n < 9 and job_probe(q) == probe_exact()) else 0

# Outside all the cells we use the top of the profile.
@table(job_count())
def job_bound(q: Nat) -> Real:
    return level_value(0, job_profile(q)) + sum(job_terms(0, m, n, q) for m in range(5) for n in range(5 - m)) + (
        sum(job_terms(1, m, n, q) for m in range(9) for n in range(9 - m))) + (
        sum(call_weight(q, c) * call_budget(q, c) for c in range(call_count(q))) + skew_budget(q))


# ===== upper =====

# needs: cells
# ---- The upper bound from a polynomial flow ----
# Each orbit in the cavity has a job, whose probe is the bond divided by the root of two.
def pair_job(o: Nat) -> Nat: ...

def pair_probe(o: Nat) -> Nat:
    return job_probe(pair_job(o))

assert all(orbit_site(o) == site_origin or (
    pair_job(o) < job_count() and job_profile(pair_job(o)) == 0 and probe_length(pair_probe(o)) == 2
    and probe_site(pair_probe(o), 0) == orbit_site(o) and probe_site(pair_probe(o), 1) == site_origin
    and probe_arrow(pair_probe(o), 0) == orbit_site(o) and probe_arrow(pair_probe(o), 1) + orbit_site(o) == 2 * site_origin)
    for o in range(orbit_count()))

pair_total = sum(orbit_size(o) * (0 if orbit_site(o) == site_origin else 1 / sqrt(2) * job_bound(pair_job(o)))
                 for o in range(orbit_count()))

# The first two jobs are for the swap.
assert 1 < orbit_count() and swap_site() == orbit_site(1) and swap_site() != site_origin and all(
    q < job_count() and job_profile(q) == q + 1 and job_probe(q) == pair_probe(1) for q in range(2))

# A symmetry takes each other test to the probe of a job.
def test_job(t: Nat) -> Nat: ...
def test_turn(t: Nat) -> Nat: ...

assert all(test_job(t) < job_count() and job_profile(test_job(t)) == 3 and job_margin(test_job(t)) == test_margin(t)
           and test_turn(t) < turn_total() and probe_length(job_probe(test_job(t))) == test_length(t) and all(
               probe_site(job_probe(test_job(t)), k) == turn_site(test_turn(t), test_site(t, k))
               and probe_arrow(job_probe(test_job(t)), k) == turn_site(test_turn(t), test_arrow(t, k))
               for k in range(test_length(t))) for t in range(test_count()))

fine_total = sum(job_bound(test_job(t)) for t in range(test_count())) + (job_bound(1) + job_bound(0))

# For any coordinate of a displacement: the variance of its Gaussian part, and bounds on its second and fourth moments.
upper_gaussian = probe_width(0) ** 2 + flow_noise() ** 2
upper_second = upper_gaussian + (probe_moment(0, 2, 0, 0, 0) + probe_error(0, 2))
upper_fourth = 1.372 * (3 * upper_gaussian ** 2) + 1000 * fourth_value(0)

upper_far = cavity_quadratic() * (2 * (2 * upper_second)) + cavity_quartic * (8 / 3 * (2 * upper_fourth + 6 * upper_second ** 2))

# To come near the end of its leash, an electron needs a Gaussian coordinate beyond upper_stray, or else a large nonlinear part.
def upper_stray() -> Real: ...

upper_room = site_leash() - 1 - 1.5 * upper_stray()
upper_escape = 4 * exp(-(upper_stray() ** 2 / (2 * upper_gaussian))) + 8 / 3 * fourth_value(0) / upper_room ** 4

assert 2 * flow_radius() <= cavity_radius() and 0 < upper_stray() and 0 < upper_room

# The bound at a given volume per electron, which holds if upper_spare is positive there.
def upper_spare(volume: Real) -> Real:
    return 1 - upper_escape - lattice_volume / volume

def upper_bound(volume: Real, kinetic: Real) -> Real:
    q = lattice_volume / volume
    return (kinetic + (5 / 4 * upper_escape + fine_total) + (pair_total + q ** 2 * cavity_constant + upper_far) / 2) / q


# ===== Our system =====

def cell_det(a: Real, b: Real, c: Real, d: Real) -> Real:
    return a * d - b * c

cell_volume = abs(cell_det(76.18, 0, 38.09, 38.09 * sqrt(3)))

assert 0 < cell_volume
assert split_floor_terms() == 0
assert split_dim() == 2
assert -0.027654389 < split_bound(cell_volume)
assert 0 < upper_spare(cell_volume)
assert upper_bound(cell_volume, flow_kinetic) < -0.024425268
```

The certificate's arrays, by value or by size: split_dim = 2; split_alpha = 0.02500164890690358; split_terms = 3; split_length = 24; split_width = [3.9997361922952, 99.99340480738002, 19.998680961476005]; split_limb: 3 × 24 × 2; split_floor_terms = 0; split_floor_rate: 0; split_floor_coeff: 0; bells_degree = 49; bells_order = 24; bells_pieces = 52; bells_decay = [2.5003322925860847e-05, 15.997905605845713]; bells_knot: 2 × 53; stem_length: 1449533; stem_key: 1449533; stem_listed: 1449533; slot_listed: 6316; stem_total = 1449533; pattern_total = 5609574; tier_root: 420; tier_end: 420; tier_stem: 420; tier_listed: 420; stem_tier: 1449533; tensor_stems = 205070; pattern_parent: 5609574; pattern_last: 5609574; dict_total = 70; dict_levels = 11; dict_chain: 70; dict_counts: 70 × 11; dict_graphs: 70 × 11; push_graph = [11703425105431985, 626262066390905]; push_count = 13552789; seed_jet: 2 × 1465538; seed_uses: 101718; lead_count = 2456; lead_head: 2456; lead_start: 2457; lead_list: 21797; lead_entry: 235049; note_slots: 35; note_site: 35 × 750; note_slot: 35 × 19454; rank_start: 35 × 751; rank_end: 35 × 751; span_room = 270848; span_length: 6 × 270848; flow_noise = 5.760372161865234; flow_degree = 8; order_count = 46; order_part: 46 × 2; order_number: 25 × 25; leg_start: 892; leg_probe: 1784; bend_unit = [3.7348788303400675, 28.818509493364715]; union_dict: 54; field_unit: 2948; survey_length = 17; survey_threshold = [38, 68719476736]; voice_unit: 122; fourth_form: 58 × 28; fourth_threshold: 58; motif_count = 859379; motif_top: 859379; motif_word: 859379; motif_length: 859379; note_key: 644; motif_sorted: 859379; batch_start: 2191; batch_count = 2190; batch_rarest: 2190; batch_grades: 2190; batch_precise: 2190; batch_levels: 2190 × 9; batch_task: 2190 × 1098; claim_start: 2191; claim_value: 2 × 15 × 95415; lattice_dim = 2; ….

The calls to `show` printed:

```text
[0.1714721586552551622835017 +/- 8.41e-27]
[2130.858996214617574697361 +/- 7.89e-23]
[351.5947123193775498860495 +/- 3.50e-23]
[106.9054312730024970685756 +/- 1.31e-23]
[1322.991910247727129588029 +/- 4.43e-22]
[113.6238916092442701809423 +/- 3.53e-23]
[716.9805055300288552844894 +/- 4.93e-23]
[7479.547991640067858228645 +/- 3.16e-22]
[1629.311663141624054199648 +/- 1.08e-22]
[1496.941044278946145143281 +/- 8.75e-23]
[1910.046728388371878394493 +/- 2.99e-23]
[1321.580166908687240523491 +/- 4.15e-22]
[109.4946060366280650881497 +/- 3.07e-23]
[106.4490870552392255246664 +/- 4.98e-23]
[181.8865593842588112764210 +/- 3.72e-23]
[501.6710195564885989791638 +/- 3.35e-23]
[1519.125115817786578326967 +/- 5.50e-24]
[1652.237512640454372373859 +/- 3.27e-22]
[5257.056033119526497459141 +/- 3.40e-22]
[1463.169307369479419400332 +/- 4.84e-22]
…
[96.32165789014938930114254 +/- 2.42e-24]
[103.8367765274398319731859 +/- 6.80e-24]
[112.4632810611183072989854 +/- 1.85e-23]
[196.5199729328789765994369 +/- 3.05e-23]
[102.2446619063151269491611 +/- 3.59e-24]
[1550.743414133677927262895 +/- 4.14e-23]
[1324.285212863076892736326 +/- 3.10e-22]
[1411.238285760919910429675 +/- 4.67e-22]
[1433.561359771367315133839 +/- 3.80e-22]
[2548.145992149444004568426 +/- 2.03e-22]
[2526.451784633236481332545 +/- 2.61e-22]
[2361.180660199894435560190 +/- 1.55e-22]
[1373.927440611841289259059 +/- 4.99e-23]
[112.4823044674488224683751 +/- 3.90e-23]
[1240.507674654786050414197 +/- 8.47e-23]
[1457.860738265966575667999 +/- 1.4e-25]
[437.7586593774151631238397 +/- 9.16e-25]
[1868.489084257445522708943 +/- 2.47e-22]
[2739.241922226800483647402 +/- 4.20e-22]
[0.001621174427645702254308623 +/- 1.86e-28]
```

## Proof

Comments that start with `-->` or `/->` are Lean's own output: what is new in the first goal and its hypotheses before the next tactic, apart from very long entries. In them, … is a subterm that hasn't changed since that goal or hypothesis was last shown.

```lean
-- Left out here: 93 repetitive declarations (Point, Config, IsFermiState, …, integrable_ewaldShort).
section Coulomb.Tail
open MeasureTheory Real Set
namespace Jellium
variable {α k : ℝ}

/-- The part beyond `a` of a moment of the Gaussian. -/
noncomputable def momentTail (m : ℕ) (a : ℝ) : ℝ := ∫ s in Ioi a, s ^ m * exp (-s ^ 2)

theorem integrable_moment (m : ℕ) : Integrable fun s : ℝ => s ^ m * exp (-s ^ 2) := by
  simpa using integrable_rpow_mul_exp_neg_mul_sq one_pos (neg_one_lt_zero.trans_le m.cast_nonneg)

theorem momentTail_zero (a : ℝ) : momentTail 0 a = √π / 2 * (1 - Numerics.erf a) := by
  have integrable := integrable_exp_neg_mul_sq one_pos
  --> integrable : Integrable (fun x => rexp (-1 * x ^ 2)) volume
  have total := integral_gaussian_Ioi 1
  --> total : ∫ (x : ℝ) in Ioi 0, rexp (-1 * x ^ 2) = √(π / 1) / 2
  simp only [neg_mul, one_mul, div_one] at integrable total
  --> integrable : Integrable (fun x => rexp (-x ^ 2)) volume
  --> total : ∫ (x : ℝ) in Ioi 0, rexp (-x ^ 2) = √π / 2
  rw [Numerics.erf, ← intervalIntegral.integral_Ioi_sub_Ioi' integrable.integrableOn
    integrable.integrableOn, total, momentTail]
  --> ⊢ ∫ (s : ℝ) in Ioi a, s ^ 0 * rexp (-s ^ 2) = √π / 2 * (1 - 2 / √π * (√π / 2 - ∫ (x : ℝ) in Ioi a, rexp (-x ^ 2) ∂volume))
  field_simp
  --> ⊢ (∫ (s : ℝ) in Ioi a, rexp (-s ^ 2)) * 2 = √π - (√π - (∫ (s : ℝ) in Ioi a, rexp (-s ^ 2)) * 2)
  simp

/-- Integration by parts lowers the power by two. -/
theorem momentTail_succ (m : ℕ) (a : ℝ) :
    momentTail (m + 1) a = (a ^ m * exp (-a ^ 2) + m * momentTail (m - 1) a) / 2 := by
  have int (m) (c : ℝ) := ((integrable_moment m).const_mul c).integrableOn (s := Ioi a)
  --> int : ∀ (m : ℕ) (c : ℝ), IntegrableOn (fun x => c * (x ^ m * rexp (-x ^ 2))) (Ioi a) volume
  have deriv (s : ℝ) : HasDerivAt (fun s => s ^ m * exp (-s ^ 2))
      (m * (s ^ (m - 1) * exp (-s ^ 2)) - 2 * (s ^ (m + 1) * exp (-s ^ 2))) s :=
    ((hasDerivAt_pow m s).mul (hasDerivAt_pow 2 s).fun_neg.exp).congr_deriv (by simp; /-> s : ℝ  ⊢ ↑m * s ^ (m - 1) * rexp (-s ^ 2) + -(s ^ m * (rexp (-s ^ 2) * (2 * s))) = ↑m * (s ^ (m - 1) * rexp (-s ^ 2)) - 2 * (s ^ (m + 1) * rexp (-s ^ 2)) -/ ring)
  have both := (int (m - 1) m).sub (int (m + 1) 2)
  --> both : IntegrableOn ((fun x => ↑m * (x ^ (m - 1) * rexp (-x ^ 2))) - fun x => 2 * (x ^ (m + 1) * rexp (-x ^ 2))) (Ioi a) volume
  have parts := integral_Ioi_of_hasDerivAt_of_tendsto' (fun s _ => deriv s) both
    (tendsto_zero_of_hasDerivAt_of_integrableOn_Ioi (fun s _ => deriv s) both
      (integrable_moment m).integrableOn)
  --> parts : ∫ (x : ℝ) in Ioi a, ↑m * (x ^ (m - 1) * rexp (-x ^ 2)) - 2 * (x ^ (m + 1) * rexp (-x ^ 2)) = 0 - a ^ m * rexp (-a ^ 2)
  rw [integral_sub (int _ _) (int _ _), integral_const_mul, integral_const_mul] at parts
  --> parts : (↑m * ∫ (a : ℝ) in Ioi a, a ^ (m - 1) * rexp (-a ^ 2)) - 2 * ∫ (a : ℝ) in Ioi a, a ^ (m + 1) * rexp (-a ^ 2) = 0 - a ^ m * rexp (-a ^ 2)
  unfold momentTail
  --> ⊢ ∫ (s : ℝ) in Ioi a, s ^ (m + 1) * rexp (-s ^ 2) = (a ^ m * rexp (-a ^ 2) + ↑m * ∫ (s : ℝ) in Ioi a, s ^ (m - 1) * rexp (-s ^ 2)) / 2
  linarith

/-- The spectrum of `ewaldLong α` at the wave number `k`, in `m + 2` dimensions. -/
noncomputable def ewaldSpectrum (m : ℕ) (α k : ℝ) : ℝ :=
  momentTail m (k / 2 / α) / (√π ^ (m + 3) * k ^ (m + 1))

/-- The closed form comes from the substitution `t = k / (2 * s)`. -/
theorem ewaldSpectrum_eq_integral (m : ℕ) (hα : 0 < α) (hk : 0 < k) :
    ewaldSpectrum m α k = 2 / √π * ∫ t in Ioc 0 α, gaussianSpectrum (m + 2) t k := by
  have hk₂ := half_pos hk
  --> hk₂ : 0 < k / 2
  have pos {s} (hs : s ∈ Ici (k / 2 / α)) : 0 < s := (div_pos hk₂ hα).trans_le hs
  have inv : Function.Involutive (k / 2 / ·) := fun _ => div_div_cancel₀ hk₂.ne'
  have image : (k / 2 / ·) '' Ici (k / 2 / α) = Ioc 0 α := by
    rw [inv.image_eq_preimage_symm]
    --> ⊢ (fun x => k / 2 / x) ⁻¹' Ici (k / 2 / α) = Ioc 0 α
    refine Set.ext fun t => ⟨fun h => ?_, fun h => div_le_div_of_nonneg_left hk₂.le h.1 h.2⟩
    --> t : ℝ;  h : t ∈ (fun x => k / 2 / x) ⁻¹' Ici (k / 2 / α)  ⊢ t ∈ Ioc 0 α
    have ht := (div_pos_iff_of_pos_left hk₂).1 (pos h)
    --> ht : 0 < t
    exact ⟨ht, (div_le_div_iff_of_pos_left hk₂ hα ht).1 h⟩
  rw [← image, integral_image_eq_integral_abs_deriv_smul (f := (k / 2 / ·)) measurableSet_Ici
    (fun s hs => ((hasDerivAt_inv (pos hs).ne').const_mul (k / 2)).hasDerivWithinAt)
    inv.injective.injOn, ewaldSpectrum, momentTail, ← integral_Ici_eq_integral_Ioi,
    ← integral_const_mul, ← integral_div]
  --> ⊢ ∫ (a : ℝ) in Ici (k / 2 / α), a ^ m * rexp (-a ^ 2) / (√π ^ (m + 3) * k ^ (m + 1)) = ∫ (a : ℝ) in Ici (k / 2 / α), 2 / √π * |k / 2 * -(a ^ 2)⁻¹| • gaussianSpectrum (m + 2) (k / 2 / a) k
  refine setIntegral_congr_fun measurableSet_Ici fun s hs => ?_
  --> s : ℝ;  hs : s ∈ Ici (k / 2 / α)
  --> ⊢ s ^ m * rexp (-s ^ 2) / (√π ^ (m + 3) * k ^ (m + 1)) = 2 / √π * |k / 2 * -(s ^ 2)⁻¹| • gaussianSpectrum (m + 2) (k / 2 / s) k
  have := pos hs
  --> this : 0 < s
  rw [mul_neg, abs_neg, abs_of_pos (by positivity), gaussianSpectrum, smul_eq_mul,
    show (2 * √π * (k / 2 / s))⁻¹ = s / (√π * k) by field_simp, div_pow s, pow_add s]
  --> ⊢ … = 2 / √π * (k / 2 * (s ^ 2)⁻¹ * (s ^ m * s ^ 2 / (√π * k) ^ (m + 2) * rexp (-(k / (2 * (k / 2 / s))) ^ 2)))
  field_simp
  --> ⊢ √π * (√π * k) ^ (m + 2) = √π ^ (m + 3) * k ^ (m + 1) * k
  ring

/-- The Fourier transform of `erf (α r) / r`. -/
theorem hasSpectrum_ewaldSpectrum (m : ℕ) (hα : 0 < α) :
    HasSpectrum (ewaldLong α) fun k : Point (m + 2) => ewaldSpectrum m α ‖k‖ :=
  (hasSpectrum_coulombBand le_rfl α).congr_ae <| (volume.ae_ne (0 : Point (m + 2))).mono fun _ ne =>
    (ewaldSpectrum_eq_integral m hα (norm_pos_iff.2 ne)).symm

-- Left out here: 844 repetitive declarations (abs_chargePotential_le_setIntegral, abs_chargePotential_le, abs_chargePotential_sub, …, bell).
end Jellium
end Coulomb.Tail
section Radial.Bell
open Finset Real MeasureTheory
namespace Jellium
variable {c h : ℝ}

theorem bell_nonneg (kind : ℕ) (s : ℝ) : 0 ≤ bell kind s := by
  have tail : 0 ≤ momentTail 0 s := integral_nonneg fun _ => by positivity
  rw [momentTail_zero, mul_nonneg_iff_of_pos_left (by positivity)] at tail
  unfold bell
  positivity

-- Left out here: 28 repetitive declarations (gaussSeries, gaussResidual, hasDerivAt_gaussSeries, …, integral_polyGaussian).
end Jellium
end Radial.Bell
section Radial.Transform
open MeasureTheory Real Finset
open scoped RealInnerProductSpace Nat
namespace Jellium
variable {d : ℕ} {α β b : ℝ}

/-- The spectrum of `erf (α r) / r` is `erfc (k / 2α) / 2πk` in the plane, and
`exp (-(k / 2α) ^ 2) / 2π²k²` in space. -/
theorem hasSpectrum_ewaldLong (hd : d = 2 ∨ d = 3) (hα : 0 < α) : HasSpectrum (ewaldLong α)
    fun k : Point d => bell (3 - d) (1 / (2 * α) * ‖k‖) / (2 * (π * ‖k‖) ^ (d - 1)) := …  -- left out, as it's proved elsewhere

-- Left out here: 1118 repetitive declarations (GaussianSplit, rate, dual, …, cell_volume_eq).
end Jellium
end Radial.Transform
open Jellium Numerics

theorem main : Facts → Claim (-0.027654389) ∧ ¬Claim (-0.024425268) := by
  rintro ⟨split1, split2, split3, split4, split5, bells1, bells2, bells3, bells4, bells5,
    dictionary1, dictionary2, dictionary3, dictionary4, dictionary5, dictionary6, lattice1,
    lattice2, lattice3, lattice4, lattice5, cavity1, cavity2, cavity3, cavity4, cavity5, cavity6,
    symmetry1, symmetry2, symmetry3, symmetry4, symmetry5, symmetry6, symmetry7, flow1, flow2,
    flow3, flow4, flow5, flow6, flow7, flow8, probes1, probes2, probes3, probes4, legs1, legs2,
    folds1, folds2, mirrors1, mirrors2, mirrors3, unions1, notes1, notes2, notes3, tones1, voices1,
    voices2, chords1, chords2, quartets1, quartets2, quartets3, fields1, fields2, lanes1, thirds1,
    thirds2, fourths1, kinetic1, kinetic2, kinetic3, corners1, corners2, corners3, rough1, seconds1,
    seconds2, seconds3, seconds4, loose1, caps1, caps2, caps3, cells1, cells2, cells3, cells4,
    cells5, cells6, cells7, cells8, upper1, upper2, upper3, upper4, positive, noFloor, splitDim,
    lower, spare, upper, -⟩
  --> split1 : split_dim = 2 ∨ split_dim = 3;  split2 : 0 < split_alpha;  split3 : 0 < split_length
  --> split4 : ∀ j < split_terms, 0 < split_width j
  --> split5 : ∀ m < split_floor_terms, 0 ≤ split_floor_rate m
  --> bells1 : ∀ f < bells_count, ∀ j < bells_terms, 0 ≤ bells_rate f j ∧ ∀ m < bells_length, bells_power f j m < bells_degree
  --> bells2 : ∀ f < bells_count, bells_knot f 0 = 0 ∧ 0 < bells_end f ∧ ∀ i < bells_pieces, 0 ≤ bells_knot f i
  --> bells3 : ∀ f < bells_count, ∀ i < bells_pieces, ∀ l < bells_size + 1, bells_error f i * bells_choose bells_size l ≤ ∑ k ∈ Finset.range bells_size, bells_taylor f i k * bells_choose (bells_size - k) l
  --> bells4 : ∀ f < bells_count, ∀ j < bells_terms, ∀ m < bells_length, bells_kind f j = 0 ∧ ↑(bells_power f j m) ≤ 2 * (bells_rate f j ^ 2 - bells_decay f) * bells_end f ^ 2 ∨ 0 ≤ bells_coeff f j m
  --> bells5 : ∀ f < bells_count, 0 ≤ ∑ j ∈ Finset.range bells_terms, ∑ m ∈ Finset.range bells_length, (if bells_kind f j = 0 ∧ bells_rate f j ^ 2 < bells_decay f then bells_coeff f j m else min (bells_coeff f j m) 0) * bells_end f ^ bells_power f j m * Real.exp (-(bells_rate f j * bells_end f) ^ 2)
  --> dictionary1 : ∀ d < dict_total, 0 < dict_size d ∧ ∀ level < dict_levels, dict_count d (level + 1) ≤ dict_count d level ∧ graph_size (dict_graph d level) = dict_count d (level + 1)
  --> dictionary2 : ∀ d < dict_total, dict_node d 0 = 140737488355328 ∧ ∀ k < dict_size d, k = 0 ∨ dict_step d (dict_parent d k) (dict_last d k) = k ∧ dict_degree d k = dict_degree d (dict_parent d k) + 1 ∧ dict_factorial d k = dict_factorial d (dict_parent d k) * dict_power d (dict_last d k) k
  --> dictionary3 : ∀ d < dict_total, ∀ k < graph_size (dict_steps d), ∀ i < graph_width (dict_steps d) k, dict_sound d k (graph_variable (dict_steps d) k i) = 1
  --> dictionary4 : ∀ d < dict_total, ∀ level < dict_levels, ∀ b < 2, ∀ k < graph_size (dict_graph d (level + b)), ∀ i < graph_width (dict_graph d (level + b)) k, dict_nested d level k (graph_variable (dict_graph d (level + b)) k i) = 1
  --> dictionary5 : ∀ d < dict_total, dict_chain d + dict_size d ≤ 4294967296 ∧ ∀ k < dict_size d, dict_cursor d 1048576 k - 1 - chain_drop (dict_chain d + k) = dict_cursor d 1048576 (dict_parent d k)
  --> dictionary6 : dict_total % 2 = 0 ∧ ∀ d < dict_total, ∀ k < dict_size d, if d % 2 = 0 then dict_pattern d k < dict_size (d + 1) else dict_last d k % 2 = 0
  --> lattice1 : lattice_dim = 2 ∨ lattice_dim = 3;  lattice2 : 0 < lattice_volume
  --> lattice3 : 0 < lattice_spacing
  --> lattice4 : ∀ j < lattice_dim, psd lattice_dim fun k l => ∑ c ∈ Finset.range lattice_dim, lattice_edge k c * lattice_edge l c - if k = j ∧ l = j then lattice_spacing ^ 2 else 0
  --> lattice5 : 0 < site_leash ∧ 2 * site_leash < site_reach
  --> cavity1 : cavity_inner ≤ cavity_radius ∧ cavity_radius < site_reach ∧ cavity_radius < cavity_cutoff
  --> cavity2 : 0 < cavity_edge ∧ 0 < cavity_beta ∧ cavity_beta * cavity_edge ≤ Real.pi
  --> cavity3 : ∀ k < lattice_dim, √(∑ l ∈ Finset.range lattice_dim, lattice_edge k l ^ 2) ≤ cavity_edge
  --> cavity4 : 0 ≤ cavity_quadratic ∧ 0 ≤ cavity_quartic
  --> cavity5 : psd lattice_dim fun k l => (if k = l then cavity_quadratic - cavity_sum 1 else 0) - cavity_form 2 k l
  --> cavity6 : psd lattice_dim fun k l => (if k = l then cavity_mixed else 0) - cavity_form 4 k l
  --> symmetry1 : ∀ l < lattice_dim, 0 < turn_radicand l ∧ ∀ k < lattice_dim, lattice_entry k l = 0 ∨ lattice_radicand k l = turn_radicand l
  --> symmetry2 : ∀ g < turn_total, ∀ k < lattice_dim, ∀ l < lattice_dim, ∑ c ∈ Finset.range lattice_dim, turn_entry g c k * turn_entry g c l * ↑(turn_radicand c) = if k = l then ↑(turn_radicand k) else 0
  --> symmetry3 : ∀ g < turn_total, ∀ k < lattice_dim, turn_edge g k < site_count ∧ ∀ l < lattice_dim, ∑ c ∈ Finset.range lattice_dim, (↑(box_digit site_box (turn_edge g k) c) - ↑site_box) * lattice_entry c l = ∑ c ∈ Finset.range lattice_dim, turn_entry g l c * lattice_entry k c
  --> symmetry4 : ∀ g < turn_total, ∀ h < turn_total, turn_times g h < turn_total ∧ ∀ k < lattice_dim, ∀ l < lattice_dim, turn_entry (turn_times g h) k l = ∑ c ∈ Finset.range lattice_dim, turn_entry g k c * turn_entry h c l
  --> symmetry5 : 0 < turn_total ∧ ∀ h < turn_total, turn_times 0 h = h ∧ ∀ f < turn_total, ∀ g < turn_total, f = g ∨ turn_times f h ≠ turn_times g h
  --> symmetry6 : ∀ o < orbit_count, orbit_site o < site_count ∧ site_distance (orbit_site o) ≤ cavity_radius
  --> symmetry7 : ∀ n < site_count, cavity_radius < site_distance n ∨ orbit_of n < orbit_count ∧ orbit_turn n < turn_total ∧ turn_site (orbit_turn n) n = orbit_site (orbit_of n)
  --> flow1 : lattice_dim = 2 ∧ 0 < site_origin ∧ site_count < 32768 ∧ 7 < dict_total
  --> flow2 : 0 < flow_noise ∧ 0 ≤ flow_radius ∧ 3 * flow_radius < site_reach
  --> flow3 : dict_count 0 (flow_degree + 1) = 0
  --> flow4 : ∀ d < dict_total, ∀ k < dict_size d, d / 2 = 1 ∨ k = 0 ∨ slot_near (if d / 4 = 1 then 2 else 1) (dict_last d k / 2) ≠ 0
  --> flow5 : ∀ j < dict_size 6, ∀ c < lattice_dim, seed_uses (dict_pattern 6 j) ≠ 0 ∨ seed_jet c j = 0
  --> flow6 : ∀ coarse < 2, graph_size (push_graph coarse) = dict_size (4 + coarse) ∧ ∀ k < graph_size (push_graph coarse), ∀ i < graph_width (push_graph coarse) k, push_spelt coarse k (graph_variable (push_graph coarse) k i) = 1
  --> flow7 : ∀ k < dict_size 6, ∑ c ∈ Finset.range lattice_dim, |seed_jet c k| = 0 ∨ ∀ g < turn_total, (if seed_top g k = 0 then seed_gaps g 0 site_origin 0 k else seed_gaps g 4 (seed_top g k) 0 k) = 0
  --> flow8 : slot_near 2 1 = 0 ∧ ∀ c < 2, dict_step 2 (dict_step 2 0 (2 + c)) (2 + c) < dict_size 2 ∧ ∀ k < dict_size 0, dict_step 2 (dict_twin 0 0 2 0 k) (2 * slot_mark + c) < dict_size 2
  --> probes1 : lattice_dim = 2
  --> probes2 : ∀ p < probe_count, ∀ j < probe_length p, probe_site p j < site_count ∧ site_distance (probe_site p j) + flow_radius < site_reach ∧ ∀ k < probe_length p, k = j ∨ probe_site p k ≠ probe_site p j
  --> probes3 : ∀ p < probe_count, 0 < probe_norm p ∧ 0 < probe_width p ∧ 0 < probe_height p
  --> probes4 : ∀ f < fourth_count, fourth_probe f < probe_count
  --> legs1 : ∀ k < 3 * flow_degree + 1, ∀ l < 3 * flow_degree + 1, order_number k l < order_count ∧ (order_part (order_number k l) 0 = k ∧ order_part (order_number k l) 1 = l ∨ flow_degree < k + l ∧ flow_degree < order_level (order_number k l))
  --> legs2 : ∀ p < probe_count, ∀ j < probe_length p, leg_probe (leg_start p + j) = p
  --> folds1 : ∀ f < fold_count, 0 < fold_order f ∧ fold_end f < site_count ∧ site_distance (fold_end f) < site_reach
  --> mirrors1 : probe_exact ≤ union_count ∧ union_count ≤ probe_count
  --> mirrors3 : ∀ f < fourth_count, fourth_probe f < union_count ∧ fourth_axis f < 2
  --> unions1 : ∀ p < union_count, 7 < union_dict p ∧ union_dict p < dict_total ∧ union_dict p % 2 = 0 ∧ ∀ j < probe_length p, ∀ x < dict_size 0, dict_degree 0 x = 1 ∨ dict_twin 0 (probe_site p j) (union_dict p) site_origin x < dict_size (union_dict p)
  --> notes1 : ∀ d < dict_total, note_slots (d / 2) = 0 ∨ (∀ s < note_slots (d / 2), note_site (d / 2) s < site_count ∧ note_slot (d / 2) (note_site (d / 2) s) = s) ∧ ∀ x < dict_size d, x = 0 ∨ note_listed (d / 2) (dict_last d x / 2) = 1
  --> notes2 : ∀ e < dict_total / 2, rank_end e 0 = 0 ∧ ∀ t < note_slots e + 1, rank_start e t ≤ rank_end e t ∧ ∀ s < note_slots e, if s < rank_start e t then rank_end e (s + 1) < rank_end e t else if s < rank_end e t then rank_end e (s + 1) = rank_end e t else rank_end e t < rank_end e (s + 1)
  --> notes3 : ∀ p < union_count, ∀ g < fold_order (probe_fold p), ∀ s < note_slots (union_dict p / 2), rank_kept (union_dict p / 2) (probe_fold p) g s = 1
  --> tones1 : ∀ d < dict_total, ∀ n < tone_depth d, ∀ x < dict_count d n, ∀ l < n + 1, tone_fits d x n l = 1
  --> voices1 : probe_exact < union_count ∧ probe_guided probe_exact = 0 ∧ probe_stretched probe_exact = 0 ∧ dict_count tone_deep (flow_degree + 1) = 0
  --> voices2 : ∀ voice < voice_count, 0 < voice_unit voice ∧ note_slots (voice_dict voice / 2) ≠ 0 ∧ span_length 4 voice = span_length 3 (voice_dict voice) ∧ stave_first (voice_dict voice) + span_length 5 voice = stave_first (voice_dict voice + 1) ∧ ∀ r < span_length 4 voice, voice_wide (span_start 4 voice + r) < 9079256848778919936
  --> chords1 : ∀ p < motif_count, motif_find (motif_keyed p) = p ∧ motif_top p ≤ note_slots chord_notes ∧ (if motif_length p = 0 then motif_top p = 0 else 0 < motif_top p) ∧ ∀ k < mask_block (motif_tied p) (motif_length p), chord_motif (motif_start p + k) = p
  --> chords2 : ∀ t < note_slots chord_notes + 1, motif_tree t 0 1 t (min t 1) (2 * duet_room) = 0
  --> quartets1 : 0 < batch_count ∧ batch_start 0 = 0 ∧ batch_start batch_count = motif_count ∧ ∀ voice < 6, voice_unit voice = voice_unit (3 * (voice / 3))
  --> quartets2 : ∀ b < batch_count, batch_start b ≤ batch_start (b + 1) ∧ (∀ p < batch_start (b + 1) - batch_start b, batch_holds b (batch_start b + p) = 1) ∧ ∀ stretched < 2, ∀ r < batch_grades b, ∀ k < batch_levels b r, ∀ l < batch_levels b r - k, batch_names b stretched r k l = 1
  --> quartets3 : (∀ stretched < 2, ∀ n < 5, 0 < probe_error (probe_full stretched) n) ∧ ∑ b ∈ Finset.range batch_count, batch_error b ≤ 1
  --> fields1 : ∀ f < field_count, 0 < field_unit f ∧ dict_count (field_dict f) (field_level f) ≤ span_length 0 f ∧ ∀ term < span_length 0 f, field_wide (field_start f + term) < 9079256848778919936
  --> fields2 : ∀ f < 4, field_unit f = field_unit (2 * (f / 2)) ∧ 0 < graph_size (field_heads f) ∧ ∀ x < graph_size (field_heads f), ∀ i < graph_width (field_heads f) x, graph_step (field_heads f) x (graph_variable (field_heads f) x i) < span_length 0 f
  --> lanes1 : ∀ f < 3, f = 1 ∨ (∀ x < graph_size (field_heads f), tensor_holds f x = 1) ∧ ∀ k < graph_size (field_heads (f + 1)), ∀ axes < 2 ^ dict_degree (f + 3) k, tensor_fits f k axes = 1
  --> thirds1 : ∀ p < probe_exact, ∀ t < factor_count, ∀ u < t + 1, dict_size (union_dict p) ≤ span_length 1 p ∧ factor_size p t ≤ factor_size p u ∧ (probe_known p (t % 2 + u % 2) ≠ 3 ∨ factor_size p t ≤ span_length 2 (third_list p t u))
  --> thirds2 : ∀ i < 4 * probe_exact, probe_known (i / 4) (i % 4) ≠ 3 ∨ third_error (i / 4) (i % 4) ≤ probe_error (i / 4) 3
  --> fourths1 : ∀ f < fourth_count, voice_unit (2 * f + 7) = voice_unit (2 * f + 6) ∧ (∀ g < fold_order (probe_fold (fourth_probe f)), mirror_sign (fourth_probe f) g ^ fourth_axis f * fourth_centre f = fourth_centre f) ∧ voice_centred f 0 ^ 4 + ∑ a ∈ Finset.range 27, fourth_part a f ≤ fourth_value f
  --> kinetic1 : ∀ x < graph_size (dict_steps 3), ∀ i < graph_width (dict_steps 3) x, dict_last 3 x / 2 ≠ 1 ∧ dict_last 3 x / 2 ≠ slot_mark ∨ lead_listed x (graph_variable (dict_steps 3) x i / 2) = 1
  --> kinetic2 : ∀ y < graph_size (dict_steps 5), ∀ i < graph_width (dict_steps 5) y, dict_last 5 y / 2 < slot_mark ∨ push_inherits y (dict_step 5 y (graph_variable (dict_steps 5) y i)) = 1
  --> kinetic3 : turn_total ≤ 16 ∧ dict_step 3 0 (2 * slot_mark) < dict_size 3 ∧ dict_step 5 0 (2 * slot_mark) < dict_size 5
  --> corners1 : ∀ t < test_count, ∀ k < test_length t, test_site t k < site_count ∧ 2 * site_leash + site_distance (test_site t k) < site_reach ∧ test_arrow t k < site_count ∧ site_distance (test_arrow t k) < site_reach
  --> corners2 : ∀ t < test_count, test_site t (test_length t - 1) = site_origin ∧ ∀ k < test_length t, ∀ l < test_length t, k = l ∨ test_site t k ≠ test_site t l
  --> corners3 : ∀ a < site_count, walk_open a = 0 ∨ ∀ b < site_count, walk_open b = 0 ∨ lattice_spacing < site_position a 0 + site_position b 0 ∨ ∀ c < site_count, walk_open c = 0 ∨ site_position b 0 + site_position c 0 < -lattice_spacing ∨ corner_conflicts a b + corner_conflicts b c + walk_conflicts 3 a b c ≠ 0
  --> rough1 : flow_degree ≤ 8 ∧ ∀ n < 8, ∀ x < dict_count 0 (n + 1), ∀ i < leg_width n x, leg_target n x i = 0 ∨ leg_target n x i < dict_count 0 n ∧ (bend_uses (graph_variable (dict_graph 0 n) x i) ≠ 0 ∨ n = 0 ∧ dict_degree 0 (leg_target n x i) = 1)
  --> seconds1 : 6 < turn_total ∧ ∀ k < lattice_dim, ∀ l < lattice_dim, turn_entry 6 k l = if k = l then -1 else 0
  --> seconds2 : ∀ n < 9, ∀ x < dict_count 0 n, bend_image x < dict_count 0 n ∧ bend_slack n (bend_image x) = bend_slack n x
  --> seconds3 : ∀ p < probe_count, probe_seconds p = 1
  --> seconds4 : ∀ p < probe_count, probe_bond p = 0 ∨ 16 * (probe_tail p 0 + probe_tail p 1) ≤ probe_overlap p
  --> loose1 : lattice_dim = 2 ∧ 1 ≤ site_leash;  caps1 : 0 < hill_terms ∧ level_square 0 = 0
  --> caps2 : 0 < appeal_steep ∧ 0 < swap_steep ∧ 0 < test_steep
  --> cells1 : 1 < fourth_count ∧ fourth_probe 0 = 0 ∧ probe_length 0 = 1 ∧ probe_site 0 0 = site_origin
  --> cells2 : ∀ f < 2, probe_shape (fourth_probe f) = probe_shape 0 ∧ probe_stretched (fourth_probe f) = f ∧ fourth_axis f = 0 ∧ fourth_tilt f = 0 ∧ fourth_centre f = 0
  --> cells3 : 2 < turn_total ∧ ∑ k ∈ Finset.range lattice_dim, turn_entry 2 k k = 1
  --> cells4 : ∀ q < job_count, job_probe q < probe_count ∧ ∀ axis < 2, ∀ i < job_size q axis, job_edge q axis i ≤ job_edge q axis (i + 1)
  --> cells5 : ∀ q < job_count, probe_stretched (job_probe q) = 0 ∧ (2 ≤ job_profile q ∨ probe_guided (job_probe q) = 0)
  --> cells6 : ∀ q < job_count, ∀ c < call_count q, call_kind q c < 3 ∧ 0 ≤ call_weight q c ∧ 0 ≤ call_slack q c ∧ call_fourth q c < fourth_count ∧ probe_stretched (fourth_probe (call_fourth q c)) = call_kind q c / 2 ∧ (call_fourth q c < 2 ∨ probe_shape (fourth_probe (call_fourth q c)) = probe_shape (job_probe q) ∧ fourth_axis (call_fourth q c) = call_kind q c % 2)
  --> cells7 : ∀ q < job_count, skew_weight q = 0 ∨ 0 < skew_weight q ∧ probe_bond (job_probe q) ≠ 0
  --> upper1 : ∀ o < orbit_count, orbit_site o = site_origin ∨ pair_job o < job_count ∧ job_profile (pair_job o) = 0 ∧ probe_length (pair_probe o) = 2 ∧ probe_site (pair_probe o) 0 = orbit_site o ∧ probe_site (pair_probe o) 1 = site_origin ∧ probe_arrow (pair_probe o) 0 = orbit_site o ∧ probe_arrow (pair_probe o) 1 + orbit_site o = 2 * site_origin
  --> upper2 : 1 < orbit_count ∧ swap_site = orbit_site 1 ∧ swap_site ≠ site_origin ∧ ∀ q < 2, q < job_count ∧ job_profile q = q + 1 ∧ job_probe q = pair_probe 1
  --> upper3 : ∀ t < test_count, test_job t < job_count ∧ job_profile (test_job t) = 3 ∧ job_margin (test_job t) = test_margin t ∧ test_turn t < turn_total ∧ probe_length (job_probe (test_job t)) = test_length t ∧ ∀ k < test_length t, probe_site (job_probe (test_job t)) k = turn_site (test_turn t) (test_site t k) ∧ probe_arrow (job_probe (test_job t)) k = turn_site (test_turn t) (test_arrow t k)
  --> upper4 : 2 * flow_radius ≤ cavity_radius ∧ 0 < upper_stray ∧ 0 < upper_room
  --> positive : 0 < cell_volume;  noFloor : split_floor_terms = 0;  splitDim : split_dim = 2
  --> lower : -27654389e-9 < split_bound cell_volume;  spare : 0 < upper_spare cell_volume
  --> upper : upper_bound cell_volume flow_kinetic < -24425268e-9
  rw [cell_volume_eq] at positive lower spare upper
  --> positive : 0 < cellVolume edge;  lower : -27654389e-9 < split_bound (cellVolume edge)
  --> spare : 0 < upper_spare (cellVolume edge)
  --> upper : upper_bound (cellVolume edge) flow_kinetic < -24425268e-9
  constructor
  --> ⊢ Claim (-27654389e-9)
  · exact SplitFacts.energyAtLeast ⟨split1, split2, split3, split4, split5⟩
      ⟨bells1, bells2, bells3, bells4, bells5⟩ noFloor splitDim positive (· / 2) lower
  --> ⊢ ¬Claim (-24425268e-9)
  · have lattice : Crystal.LatticeFacts :=
      ⟨lattice1, lattice2, lattice3, lattice4, lattice5⟩
    have cavity : Crystal.CavityFacts :=
      ⟨lattice, cavity1, cavity2, cavity3, cavity4, cavity5, cavity6⟩
    have loose : Crystal.LooseFacts :=
      ⟨cavity, ⟨lattice, corners1, corners2, corners3⟩, loose1⟩
    have symmetry : Flow.SymmetryFacts :=
      ⟨cavity, symmetry1, symmetry2, symmetry3, symmetry4, symmetry5, symmetry6, symmetry7⟩
    have probes : Flow.ProbeFacts := ⟨symmetry, probes1, probes2, probes3, probes4⟩
    have flow : Flow.FlowFacts :=
      ⟨symmetry, ⟨dictionary1, dictionary2, dictionary3, dictionary4, dictionary5, dictionary6⟩,
        flow1, flow2, flow3, flow4, flow5, flow6, flow7, flow8⟩
    have mirrors : Flow.MirrorFacts := ⟨probes, folds1, folds2, mirrors1, mirrors2, mirrors3⟩
    have legs : Flow.LegFacts := ⟨flow, probes, legs1, legs2⟩
    have unions : Flow.UnionFacts := ⟨legs, mirrors, unions1⟩
    have fields : Flow.FieldFacts := ⟨unions, fields1, fields2⟩
    have voices : Flow.VoiceFacts :=
      ⟨⟨⟨unions, notes1, notes2, notes3⟩, tones1⟩, voices1, voices2⟩
    have state := Flow.KineticFacts.isProbedFlow ⟨⟨fields, lanes1⟩, kinetic1, kinetic2, kinetic3⟩
      ⟨⟨legs, rough1⟩, seconds1, seconds2, seconds3, seconds4⟩
      ⟨fields, thirds1, thirds2⟩ ⟨voices, fourths1⟩
      ⟨⟨voices, chords1, chords2⟩, quartets1, quartets2, quartets3⟩
    --> state : Flow.IsProbedFlow Flow.bendPoly flow_kinetic
    have caps : Flow.CapFacts := ⟨loose, state.noise_pos, caps1, caps2, caps3⟩
    have cells : Flow.CellFacts _ _ :=
      ⟨probes, state, caps, cells1, cells2, cells3, cells4, cells5, cells6, cells7, cells8⟩
    --> cells : Flow.CellFacts Flow.bendPoly flow_kinetic
    exact Flow.UpperFacts.not_energyAtLeast ⟨cells, upper1, upper2, upper3, upper4⟩
      positive spare upper
```
